# The pressure of a crystal of classical hard spheres at kT = 1: bounds proved in Lean

## Problem

I want rigorous lower and upper bounds on the pressure of a crystal of classical hard spheres at kT = 1. That is the least entropy, per unit of volume removed, that is lost by shrinking the box. The spheres are classical. They have a diameter of 1, with no interaction except that they can't overlap. There are 4n³ of them in a cube of side 1.56n, in the limit of large n. You may not assume that they form a lattice.

## Result

The exact value is between 3.0189 and 42.6641. The bounds differ by 93% of the upper one.

## The claim in Lean 4

```lean
import Mathlib

open MeasureTheory

abbrev Space := EuclideanSpace ℝ (Fin 3)

/-- The arrangements of `N` particles in a cube of side `L`. -/
def box (N : ℕ) (L : ℝ) : Set (Fin N → Space) :=
  {x | ∀ i k, x i k ∈ Set.Icc 0 L}

/-- The arrangements in the box in which no two particles overlap. -/
def allowed (N : ℕ) (L : ℝ) : Set (Fin N → Space) :=
  {x ∈ box N L | ∀ i j, i ≠ j → 1 ≤ ‖x i - x j‖}

noncomputable def partitionFunction (N : ℕ) (L : ℝ) : ℝ := (volume (allowed N L)).toReal

/-- In the limit of large size, the entropy per unit volume that is lost in shrinking the box
by any factor `s` is at least `bound`. -/
def Claim (bound : ℝ) : Prop :=
  ∀ s ∈ Set.Ioo (0 : ℝ) 1, ∀ ε : ℝ, 0 < ε → ∀ᶠ n : ℕ in Filter.atTop,
    partitionFunction (4 * n ^ 3) (s * (1.56 * n)) ≤ partitionFunction (4 * n ^ 3) (1.56 * n) *
      Real.exp (ε * n ^ 3 - bound * (1 - s ^ 3) * (1.56 * n) ^ 3)
```

## Numerical facts

These assertions were checked in ball arithmetic. The proof assumes them, as the proposition `Facts` about exact real numbers, with their definitions in the namespace `Numerics`. A body of `...` stands for an array in the certificate.

```python
bits = 128
# ---------- Part A: volume of the polytope of crystal displacements ----------
def nV() -> Nat: ...
def vc(j: Nat) -> Real: ...
def vs(j: Nat) -> Real: ...
def vk(j: Nat) -> Real: ...
def nY() -> Nat: ...
def yy(i: Nat) -> Real: ...
def nL() -> Nat: ...
def lam(j: Nat) -> Real: ...
def tilt(j: Nat) -> Real: ...
assert all(0 <= vc(j) and 0 <= vk(j) for j in range(nV()))  # v1
assert sum(vc(j)*abs(vs(j)) for j in range(nV())) <= 100  # v2
assert yy(0) == -1000000 and yy(nY()) == 1000000 and lam(0) == -50 and lam(nL()) == 50  # v3
def vlo(x: Real, y: Real) -> Real:
    return sum(vc(j)*max(min(vs(j)*x, vs(j)*y)-vk(j), 0) for j in range(nV())) + 0.02*max(max(max(x, -y), 0)**2-16, 0)
def vhi(x: Real, y: Real) -> Real:
    return sum(vc(j)*max(max(vs(j)*x, vs(j)*y)-vk(j), 0) for j in range(nV())) + 0.02*max(max(-x, y)**2-16, 0)
assert 0.2 <= vlo(-1, -0.8)  # v4
@table(nY())
def vl1(i: Nat) -> Real:
    return vlo(yy(i), yy(i+1))
def y2(i: Nat) -> Real:
    return i/8192-1
@table(8192)
def vl2(i: Nat) -> Real:
    return vlo(y2(i), y2(i+1))
def ub(j: Nat, i: Nat) -> Real:
    return (exp(tilt(j)*yy(i+1)-vl1(i))-(real(1) if -1 <= yy(i) else real(0)))*exp(-min(min(lam(j)*yy(i), lam(j)*yy(i+1)), min(lam(j+1)*yy(i), lam(j+1)*yy(i+1))))
def lb(j: Nat, i: Nat) -> Real:
    return (1-exp(tilt(j)*y2(i+1)-vl2(i)))*exp(-max(lam(j)*y2(i), lam(j)*y2(i+1)))
assert all(0 <= tilt(j) and tilt(j) <= 50 and sum(max(ub(j, i), 0)*max(yy(i+1)-yy(i), 0) for i in range(nY()))+0.00000000000000000001 <= sum(max(lb(j, i), 0)*(1/8192) for i in range(8192)) for j in range(nL()))  # v5
def sg(e: Nat) -> Real: ...
def dd(e: Nat, k: Nat) -> Nat: ...
def pick(a: Nat, b: Nat, c: Nat) -> Nat: ...
def field(a: Nat, b: Nat, c: Nat, k: Nat, l: Nat) -> Real: ...
def k1() -> Real: ...
def k2() -> Real: ...
def half() -> Real: ...
def amp() -> Real: ...
def ev(s: Real) -> Real:
    return sum(max(exp(-max(max(yy(i), -yy(i+1)), 0)**2/2-log(sqrt(2*pi)))*vhi(s*yy(i), s*yy(i+1)), 0)*max(yy(i+1)-yy(i), 0) for i in range(nY()))+0.00000000000000000001
def tn(a: Nat, b: Nat, c: Nat, k: Nat, l: Nat) -> Real:
    return real(1) if a == 12 and b == 12 and c == 12 and k == l else field(a, b, c, k, l) if 2 <= a and a <= 22 and 2 <= b and b <= 22 and 2 <= c and c <= 22 and 363636+l < 30000*a+300*b+3*c+k else real(0)
def al(e: Nat, k: Nat) -> Real:
    return (k1() if e < 6 else k2())*(real(dd(e, k))-1)
assert all(0 < sg(e) and sg(e) <= 1 and sum(sum(al(e, k)*((tn(a+dd(e, 0)-1, b+dd(e, 1)-1, c+dd(e, 2)-1, k, l) if e < 6 else real(0))-tn(a, b, c, k, l)) for k in range(3))**2 for a in range(25) for b in range(25) for c in range(25) for l in range(3)) <= sg(e)**2 and all(dd(e, k) <= 2 for k in range(3)) for e in range(12))  # l1
assert all(all(dd(6+k, l) == (0 if l == k else 1) and dd(9+k, l) == (2 if l == k else 1) for l in range(3)) for k in range(3))  # l2
assert all(a % 2+b % 2+c % 2 != 1 or (pick(a, b, c) < 6 and ((dd(pick(a, b, c), 0) == a and dd(pick(a, b, c), 1) == b and dd(pick(a, b, c), 2) == c) or (dd(pick(a, b, c), 0)+a == 2 and dd(pick(a, b, c), 1)+b == 2 and dd(pick(a, b, c), 2)+c == 2))) for a in range(3) for b in range(3) for c in range(3))  # l3
assert 0 < k1() and 0 < k2() and 0 < amp() and 0.7 <= half() and half() <= 0.77 and 1.414214 <= 2*half()-amp()/k1() and amp()/k2() <= half()-0.5  # l4
def fex() -> Real: ...
assert show(log(4/1.56**3*amp()**3)-1+3*(1/2+log(sqrt(2*pi)))-sum(ev(sg(e)) for e in range(12))+fex()+42.6641*(1.56**3-(2*half()+0.000001)**3)/4) > 0.000001  # l5
# ---------- Part C: neighbours of a touching pair occupy disjoint arcs ----------
def vpl(q: Real) -> Real:
    return 0.233*q**2+0.331*q**3+0.208*q**4+0.168*q**5+0.024*q**6+0.036*q**8
def nZ() -> Nat: ...
def nR() -> Nat: ...
def zs(i: Nat) -> Real: ...
def rs(i: Nat) -> Real: ...
assert zs(0) == 0 and 1.0000001 <= zs(nZ()) and rs(0) == 0 and 1.4 <= rs(nR())  # a1
@table(nZ(), nR())
def cu(i: Nat, j: Nat) -> Real:
    return vpl(max(1-1.625*max(max(zs(i), 0)**2+max(rs(j), 0)**2-1, 0), 0))*zs(i+1)+vpl(max(1-1.625*max(max(1-zs(i+1), 0)**2+max(rs(j), 0)**2-1, 0), 0))*(1.0000001-zs(i))
@table(nZ(), nR())
def act(i: Nat, j: Nat) -> Nat:
    return 1 if 1 <= zs(i+1)**2+rs(j+1)**2 and 1 <= (1.0000001-zs(i))**2+rs(j+1)**2 and 0.0016 < cu(i, j) else 0
assert all(act(i, j) == 0 or all(act(k, l) == 0 or (cu(i, j)+cu(k, l) <= 4 and max(zs(i+1)-zs(k), zs(k+1)-zs(i))**2+max(rs(j+1)-rs(l), rs(l+1)-rs(j))**2+2*rs(j+1)*rs(l+1)*(1-cos(0.613*(cu(i, j)+cu(k, l)))) < 1) for k in range(nZ()) for l in range(nR())) for i in range(nZ()) for j in range(nR()))  # a2
# ---------- Part B: entropy produced by the heat flow ----------
def nK() -> Nat: ...
def tau(k: Nat) -> Real: ...
def nm(k: Nat) -> Nat: ...
def wc(k: Nat, m: Nat) -> Real: ...
def wa(k: Nat, m: Nat) -> Real: ...
def nQ() -> Nat: ...
def ik(q: Nat) -> Nat: ...
def im(q: Nat) -> Nat: ...
def il(q: Nat) -> Nat: ...
def iq(k: Nat, m: Nat, l: Nat) -> Nat: ...
assert 1 <= nK() and tau(0) == 0 and all(0 <= tau(k) and tau(k) < tau(k+1) for k in range(nK()))  # h1
assert all(0 < wa(k, m) and 0.25 <= wa(k, m)/(1+4*tau(k+1)*wa(k, m)) for k in range(nK()) for m in range(nm(k)))  # h2
assert all(ik(q) < nK() and im(q) < nm(ik(q)) and il(q) < im(q)+1 and iq(ik(q), im(q), il(q)) == q for q in range(nQ()))  # h3
assert all(iq(k, m, l) < nQ() and ik(iq(k, m, l)) == k and im(iq(k, m, l)) == m and il(iq(k, m, l)) == l for k in range(nK()) for m in range(nm(k)) for l in range(m+1))  # h4
def wq(q: Nat) -> Real:
    return (1/2 if il(q) == im(q) else real(1))*((tau(ik(q)+1)-tau(ik(q)))/2*wc(ik(q), im(q))*wc(ik(q), il(q)))
def par0(t: Real, a: Real, b: Real, w: Real, j: Nat) -> Real:
    D = 1+2*t*(a+b)
    f = w/D**2/sqrt(D)**3*exp(-(a+b+2*t*a*b)/D)
    return a/D if j == 0 else b/D if j == 1 else 2*t*a*b/D if j == 2 else f*(1/2-t*(a+b)-4*t*t*a*b+3*t*D) if j == 3 else f*(1/2-t*a+t*b) if j == 4 else f*(1/2+t*a-t*b) if j == 5 else -f*(1/2+t*(a+b)+4*t*t*a*b)
def par1(t: Real, a: Real, b: Real, w: Real, j: Nat) -> Real:
    return par0(t, a/(1+2*t*a), b/(1+2*t*b), w*(1/((1+2*t*b)*sqrt(1+2*t*b)**3))*(1/((1+2*t*a)*sqrt(1+2*t*a)**3)), j)
@table(nQ(), 7)
def par(q: Nat, j: Nat) -> Real:
    return par1(tau(ik(q)+1), wa(ik(q), im(q)), wa(ik(q), il(q)), wq(q), j)
# Each (p+qt)exp(-at) is re-expanded in a fixed family of exponentials, with a bound on the error.
def nD(s: Nat) -> Nat: ...
def nd(s: Nat, i: Nat) -> Real: ...
def bw(s: Nat, i: Nat) -> Real: ...
def gam(s: Nat) -> Real:
    return 0.28 if s == 0 else -0.04
assert all(gam(s) < nd(s, i) and 0 <= nd(s, i) for s in range(2) for i in range(nD(s)))  # c1
@table(2)
def H0(s: Nat) -> Real:
    return sum(bw(s, i)*bw(s, j)/((nd(s, i)-gam(s))+(nd(s, j)-gam(s))) for i in range(nD(s)) for j in range(nD(s)))
@table(nQ(), 3)
def s1(n: Nat, j: Nat) -> Real:
    return sum(bw(j//2, i)/(par(n, j)-nd(j//2, i)) for i in range(nD(j//2)))
@table(nQ(), 3)
def s2(n: Nat, j: Nat) -> Real:
    return sum(bw(j//2, i)/(par(n, j)-nd(j//2, i))**2 for i in range(nD(j//2)))
assert all(gam(j//2) < par(n, j) and s1(n, j) != 0 and all(par(n, j) != nd(j//2, i) for i in range(nD(j//2))) for n in range(nQ()) for j in range(3))  # c2
def xc(n: Nat, j: Nat, p: Real, q: Real, i: Nat) -> Real:
    return ((p-q*s2(n, j)/s1(n, j))*(bw(j//2, i)/(par(n, j)-nd(j//2, i)))+q*(bw(j//2, i)/(par(n, j)-nd(j//2, i))**2))/s1(n, j)
def xe(n: Nat, j: Nat, p: Real, q: Real) -> Real:
    return (abs(p-q*s2(n, j)/s1(n, j))+abs(q)/(par(n, j)-gam(j//2)))*sqrt(H0(j//2)/(2*(par(n, j)-gam(j//2))))/abs(s1(n, j))
def xm(n: Nat, j: Nat, p: Real, q: Real) -> Real:
    return abs(p)+abs(q)/(2*(par(n, j)-gam(j//2)))
def perr(m: Real, e: Real, M: Real, E: Real) -> Real:
    return e*(M+E)+m*E
def xe3(n: Nat, a: Real, b: Real, c: Real, d: Real, e: Real, f: Real) -> Real:
    return perr(xm(n, 0, a, b), xe(n, 0, a, b), xm(n, 1, c, d)*xm(n, 2, e, f), perr(xm(n, 1, c, d), xe(n, 1, c, d), xm(n, 2, e, f), xe(n, 2, e, f)))
err1 = show(sum(xe3(n, 1, 0, 1, 0, par(n, 3), par(n, 6))+xe3(n, 0, par(n, 4), 1, 0, 1, 0)+xe3(n, 1, 0, 0, par(n, 5), 1, 0) for n in range(nQ())))
@table(nD(0), nQ())
def xA0(i: Nat, n: Nat) -> Real:
    return xc(n, 0, 1, 0, i)
@table(nD(0), nQ())
def xA1(i: Nat, n: Nat) -> Real:
    return xc(n, 0, 0, par(n, 4), i)
@table(nD(0), nQ())
def xB0(i: Nat, n: Nat) -> Real:
    return xc(n, 1, 1, 0, i)
@table(nD(0), nQ())
def xB1(i: Nat, n: Nat) -> Real:
    return xc(n, 1, 0, par(n, 5), i)
@table(nD(1), nQ())
def xC0(i: Nat, n: Nat) -> Real:
    return xc(n, 2, 1, 0, i)
@table(nD(1), nQ())
def xC1(i: Nat, n: Nat) -> Real:
    return xc(n, 2, par(n, 3), par(n, 6), i)
def Td(i: Nat, j: Nat, k: Nat, h: Nat) -> Real: ...
@table(nD(0), nD(0), nD(1))
def TT(i: Nat, j: Nat, k: Nat) -> Real:
    return Td(max(i, j), min(i, j), k, 0)+Td(max(i, j), min(i, j), k, 1)
def dev(i: Nat, j: Nat) -> Real:
    @table(nQ())
    def P(n: Nat) -> Real:
        return xA0(i, n)*xB0(j, n)+xA0(j, n)*xB0(i, n)
    @table(nQ())
    def Q(n: Nat) -> Real:
        return xA1(i, n)*xB0(j, n)+xA1(j, n)*xB0(i, n)+xA0(i, n)*xB1(j, n)+xA0(j, n)*xB1(i, n)
    return sum(abs(sum(P(n)*xC1(k, n)+Q(n)*xC0(k, n) for n in range(nQ()))-TT(i, j, k)) for k in range(nD(1)))
assert all(i < j or dev(i, j) <= 0.000000000003 for j in range(nD(0)) for i in range(nD(0)))  # c3
assert sum(abs(TT(i, j, k)) for i in range(nD(0)) for j in range(nD(0)) for k in range(nD(1)))*exp(-40)*100 <= 2*err1+real(nD(0))*(real(nD(0))*0.000000000003)  # c4
# Taylor models on cells of squared distance: entries 0..8 are coefficients, and entry 9 bounds the error.
def nC() -> Nat: ...
def nH() -> Nat: ...
def nA() -> Nat: ...
def EI(i: Nat) -> Nat: ...
@table(nC()+2)
def ed(i: Nat) -> Real:
    return (EI(i)/3072)**2
@table(nC()+1)
def md(i: Nat) -> Real:
    return (ed(i+1)+ed(i))/2
@table(nC()+1)
def hw(i: Nat) -> Real:
    return (ed(i+1)-ed(i))/2
assert EI(0) == 3072 and EI(nC()) == 98304 and all(ed(i+1) <= 100 for i in range(nH()))  # e1
@table(9)
def fc(d: Nat) -> Real:
    return factorial(d)
def tay(a: Real, m: Real, h: Real, d: Nat) -> Real:
    return exp(-a*m)*(abs(a*h)**9/362880*exp(abs(a*h))) if d == 9 else exp(-a*m)*((-a*h)**d/fc(d))
def sc(d: Nat, x: Real) -> Real:
    return abs(x) if d == 9 else x
def ac(a: Real, p: Real, q: Real, i: Nat, d: Nat) -> Real:
    return ((abs(p)+20*abs(q))*exp((0.25-a)*1024) if d == 9 else real(0)) if i == nC() else abs(p)*tay(a, md(i), hw(i), 9)+abs(q)*((abs(md(i))+abs(hw(i)))*tay(a, md(i), hw(i), 9)+abs(hw(i)*tay(a, md(i), hw(i), 8))) if d == 9 else (p+q*(md(i)-d/a))*tay(a, md(i), hw(i), d)
def smc(w: Real, t: Real, a: Real, p: Real, q: Real, i: Nat, d: Nat) -> Real:
    D = 1+4*t*a
    f = w/sqrt(D)**3
    return ac(a/D, f*(p+6*t*q/D), f*q/D**2, i, d)
@table(10, 10)
def bm(v: Nat, d: Nat) -> Real:
    return (real(1) if d == 9 else real(0)) if v == 9 else real(0) if d == 9 else sum(choose(v, j)*choose(8-v, d-j)*(-1)**(d-j) for j in range(d+1))/choose(8, d)
def nF(s: Nat) -> Nat: ...
def fa(s: Nat, m: Nat) -> Real: ...
def nG(s: Nat) -> Nat: ...
def fv(s: Nat, r: Nat, m: Nat) -> Real: ...
def fq(s: Nat, m: Nat, k: Nat) -> Real:
    return sum(fv(s, r, m)*fv(s, r, k) for r in range(nG(s)))*sqrt(pi/(fa(s, m)+fa(s, k)))**3
assert all(0 < fa(s, m) and 0.25 <= fa(s, m)*fa(s, k)/(fa(s, m)+fa(s, k)) for s in range(2) for m in range(nF(s)) for k in range(nF(s)))  # p1
assert all(0.25 <= (wa(ik(q), im(q))+wa(ik(q), il(q)))/(1+4*tau(ik(q)+1)*(wa(ik(q), im(q))+wa(ik(q), il(q)))) for q in range(nQ()))  # p2
@table(2, nC()+1, 10)
def cem(s: Nat, i: Nat, d: Nat) -> Real:
    return sum(ac(fa(s, m)*fa(s, k)/(fa(s, m)+fa(s, k)), fq(s, m, k), 0, i, d) for m in range(nF(s)) for k in range(nF(s)))
def smp(w: Real, t: Real, a: Real, p: Real, q: Real, j: Nat) -> Real:
    D = 1+4*t*a
    f = w/sqrt(D)**3
    return a/D if j == 0 else f*(p+6*t*q/D) if j == 1 else f*q/D**2
@table(nQ(), 3)
def dg(q: Nat, j: Nat) -> Real:
    return smp(2*wq(q), tau(ik(q)+1), wa(ik(q), im(q))+wa(ik(q), il(q)), 0, 1, j)
@table(nC()+1, 10)
def prm(i: Nat, d: Nat) -> Real:
    return cem(0, i, d)+(sum(smc(-((tau(k+1)-tau(k))*wc(k, m)), tau(k+1), wa(k, m), 3, -2*wa(k, m), i, d) for k in range(nK()) for m in range(nm(k)))+sum(ac(dg(q, 0), dg(q, 1), dg(q, 2), i, d) for q in range(nQ())))
assert prm(nC(), 0)+prm(nC(), 9) <= 0.000004 and cem(1, nC(), 0)+cem(1, nC(), 9) <= 0.000004  # p3
def hd(i: Nat, l: Nat, a: Nat, d: Nat) -> Real: ...
def hk(a: Nat) -> Real: ...
@table(nH(), 13, nA(), 13, 10)
def hm(i: Nat, l: Nat, a: Nat, e: Nat, d: Nat) -> Real:
    return (real(0) if d == 9 else hd(i, l, a, d)) if e == 0 else (abs(md(i))+abs(hw(i)))*hm(i, l, a, e-1, 9)+abs(hw(i)*hm(i, l, a, e-1, 8)) if d == 9 else md(i)*hm(i, l, a, e-1, d)+(real(0) if d == 0 else hw(i)*hm(i, l, a, e-1, d-1))
@table(nC(), 13, 10)
def um(i: Nat, e: Nat, d: Nat) -> Real:
    return (real(1) if d == 0 else real(0)) if e == 0 else (abs(md(i))+abs(hw(i)))*um(i, e-1, 9)+abs(hw(i)*um(i, e-1, 8)) if d == 9 else md(i)*um(i, e-1, d)+(real(0) if d == 0 else hw(i)*um(i, e-1, d-1))
# The same in the Bernstein basis.
@table(nH(), 13, 13, 10, nA())
def hb(i: Nat, l: Nat, e: Nat, v: Nat, a: Nat) -> Real:
    return sum(bm(v, d)*hm(i, l, a, e, d) for d in range(10))
@table(nH(), 13, 13, nA())
def hx(i: Nat, l: Nat, e: Nat, a: Nat) -> Real:
    return max(abs(hb(i, l, e, 0, a)), max(abs(hb(i, l, e, 1, a)), max(abs(hb(i, l, e, 2, a)), max(abs(hb(i, l, e, 3, a)), max(abs(hb(i, l, e, 4, a)), max(abs(hb(i, l, e, 5, a)), max(abs(hb(i, l, e, 6, a)), max(abs(hb(i, l, e, 7, a)), abs(hb(i, l, e, 8, a))))))))))
@table(nC(), 10, nD(0))
def pb(i: Nat, v: Nat, n: Nat) -> Real:
    return sum(bm(v, d)*tay(nd(0, n), md(i)-1, hw(i), d) for d in range(10))
@table(nC(), nD(0))
def px(i: Nat, n: Nat) -> Real:
    return max(abs(pb(i, 0, n)), max(abs(pb(i, 1, n)), max(abs(pb(i, 2, n)), max(abs(pb(i, 3, n)), max(abs(pb(i, 4, n)), max(abs(pb(i, 5, n)), max(abs(pb(i, 6, n)), max(abs(pb(i, 7, n)), abs(pb(i, 8, n))))))))))
@table(nC(), 10, nD(1), nD(0))
def qb(i: Nat, v: Nat, k: Nat, n: Nat) -> Real:
    return sum(sc(v, TT(n, m, k))*pb(i, v, m) for m in range(nD(0)))
@table(nC(), nD(1), nD(0))
def qx(i: Nat, k: Nat, n: Nat) -> Real:
    return max(abs(qb(i, 0, k, n)), max(abs(qb(i, 1, k, n)), max(abs(qb(i, 2, k, n)), max(abs(qb(i, 3, k, n)), max(abs(qb(i, 4, k, n)), max(abs(qb(i, 5, k, n)), max(abs(qb(i, 6, k, n)), max(abs(qb(i, 7, k, n)), abs(qb(i, 8, k, n))))))))))
def cut(i: Nat) -> Nat: ...
def rk(i: Nat) -> Nat: ...
assert all(cut(i) <= nD(1) for i in range(nC()))  # z1
assert all(rk(i) <= nA() and all(a < rk(i) or hb(i, l, e, v, a) == 0 for l in range(13) for e in range(13) for v in range(9) for a in range(nA())) for i in range(nH()))  # z2
nU = 13+nD(1)
@table(nC(), 10, nU)
def gb(i: Nat, v: Nat, k: Nat) -> Real:
    return sum(bm(v, d)*(um(i, k, d) if k < 13 else tay(nd(1, k-13), md(i)-1, hw(i), d)) for d in range(10)) if k < 13+cut(i) else exp(-nd(1, k-13)*(ed(i)-1))+exp(-nd(1, k-13)*(ed(i+1)-1)) if v == 9 else real(0)
@table(nC(), nU)
def gx(i: Nat, k: Nat) -> Real:
    return max(abs(gb(i, 0, k)), max(abs(gb(i, 1, k)), max(abs(gb(i, 2, k)), max(abs(gb(i, 3, k)), max(abs(gb(i, 4, k)), max(abs(gb(i, 5, k)), max(abs(gb(i, 6, k)), max(abs(gb(i, 7, k)), abs(gb(i, 8, k))))))))))
@table(13, 13, 13)
def lc(l: Nat, i: Nat, k: Nat) -> Real:
    return sum((-1)**(j+k)*choose(l, j)*choose(2*l-2*j, l)*real(4)**j*choose(l-2*j, k)*choose(l-2*j-k, i-j) for j in range(i+1))
@table(nC(), nC(), 9, 9, nU)
def Yb(i: Nat, j: Nat, v: Nat, w: Nat, k: Nat) -> Real:
    return ((sum(lc(l, e, k)*sum(hb(i, l, e, v, a)*hb(j, l, l-k-e, w, a) for a in range(rk(j))) for l in range(13) for e in range(l+1-k)) if j < nH() else real(0)) if k < 13 else sum(pb(i, v, n)*qb(j, w, k-13, n) for n in range(nD(0)))) if i <= j else real(0)
@table(nC(), nC(), nU)
def Ye(i: Nat, j: Nat, k: Nat) -> Real:
    return ((sum(abs(lc(l, e, k))*sum(perr(hx(i, l, e, a), hb(i, l, e, 9, a), hx(j, l, l-k-e, a), hb(j, l, l-k-e, 9, a)) for a in range(nA())) for l in range(13) for e in range(l+1-k)) if j < nH() else real(0)) if k < 13 else sum(perr(px(i, n), pb(i, 9, n), qx(j, k-13, n), qb(j, 9, k-13, n)) for n in range(nD(0)))) if i <= j else real(0)
def Yr(i: Nat, j: Nat, v: Nat, k: Nat) -> Real:
    return max(abs(Yb(i, j, v, 0, k)), max(abs(Yb(i, j, v, 1, k)), max(abs(Yb(i, j, v, 2, k)), max(abs(Yb(i, j, v, 3, k)), max(abs(Yb(i, j, v, 4, k)), max(abs(Yb(i, j, v, 5, k)), max(abs(Yb(i, j, v, 6, k)), max(abs(Yb(i, j, v, 7, k)), abs(Yb(i, j, v, 8, k))))))))))
@table(nC(), nC(), nU)
def Yx(i: Nat, j: Nat, k: Nat) -> Real:
    return max(Yr(i, j, 0, k), max(Yr(i, j, 1, k), max(Yr(i, j, 2, k), max(Yr(i, j, 3, k), max(Yr(i, j, 4, k), max(Yr(i, j, 5, k), max(Yr(i, j, 6, k), max(Yr(i, j, 7, k), Yr(i, j, 8, k)))))))))
@table(nC())
def ml(i: Nat) -> Real:
    return exp(-0.2*(ed(i+1)-1))
@table(nC(), 10)
def lnb(i: Nat, v: Nat) -> Real:
    return sum(bm(v, d)*prm(i, d) for d in range(10))+(sum(sc(v, 2*hk(a))*hb(i, 0, 0, v, a) for a in range(nA())) if i < nH() else real(0))
def Db(i: Nat, v: Nat, w: Nat) -> Real:
    return sum(real(4)**l*sum(hb(i, l, l//2, v, a)*hb(i, l, l-l//2, w, a) for a in range(nA())) for l in range(13)) if i < nH() else real(0)
@table(nC())
def De(i: Nat) -> Real:
    return sum(abs(real(4)**l)*sum(perr(hx(i, l, l//2, a), hb(i, l, l//2, 9, a), hx(i, l, l-l//2, a), hb(i, l, l-l//2, 9, a)) for a in range(nA())) for l in range(13)) if i < nH() else real(0)
assert all((Db(i, v, w)+lnb(i, v)+Db(i, w, v)+lnb(i, w))/2+De(i)+lnb(i, 9) <= 0.000004*ml(i) for i in range(nC()) for v in range(9) for w in range(9))  # p4
def oc(e: Nat) -> Real:
    return 382.2562933795452117919921875 if e == 0 else -2667.3411789035797119140625 if e == 1 else 7185.04291172122955322265625 if e == 2 else -10583.2422096233367919921875 if e == 3 else 9552.840318546772003173828125 if e == 4 else -5451.8412147731781005859375 if e == 5 else 1924.99077002048492431640625 if e == 6 else -384.5424368305206298828125 if e == 7 else 33.2569964625835418701171875
def omb(i: Nat, v: Nat) -> Real:
    return sum(bm(v, d)*(cem(1, i, d)+(sum(sc(d, oc(e))*um(i, e, d) for e in range(9)) if ed(i+1) <= 1.6153 else real(0))) for d in range(10))
assert all(omb(i, v)+omb(i, 9) <= 0.000004*ml(i) for i in range(nC()) for v in range(9))  # p5
def tol() -> Real: ...
def cev(s: Nat) -> Real:
    return sum(1.0536*sum(fv(s, r, m)*sqrt(pi/fa(s, m))**3 for m in range(nF(s)))**2-sum(fv(s, r, m)*fv(s, r, k)*sqrt(pi/(fa(s, m)+fa(s, k)))**3 for m in range(nF(s)) for k in range(nF(s)))-0.000001 for r in range(nG(s)))-0.0011
assert 0 <= tol() and fex()+0.00002 <= show(cev(0)-sum(hk(a)**2 for a in range(nA()))-72900*(tol()+1.15*(2*err1+real(nD(0))*(real(nD(0))*0.000000000003))))  # f1
assert 0 <= cev(1) and 3*3.0189+0.001 <= 1.05362*(3+1/7.229*cev(1))  # f2
def Fb(i: Nat, j: Nat, k: Nat, u: Nat, v: Nat, w: Nat) -> Real:
    return (sum(Yb(i, j, u, v, n)*gb(k, w, n) for n in range(13)) if j < nH() else real(0))+sum(Yb(i, j, u, v, 13+n)*gb(k, w, 13+n) for n in range(cut(k)))
def Fe(i: Nat, j: Nat, k: Nat) -> Real:
    return sum(perr(Yx(i, j, n), Ye(i, j, n), gx(k, n), gb(k, 9, n)) for n in range(nU))
@table(nC(), nC(), nC())
def room(i: Nat, j: Nat, k: Nat) -> Real:
    return tol()*(ml(i)*ml(j)+ml(i)*ml(k)+ml(j)*ml(k))-Fe(i, j, k)-Fe(i, k, j)-Fe(j, k, i) if i <= j and j <= k and EI(k) < EI(i+1)+EI(j+1) else real(0)
assert all(not (i <= j and j <= k and EI(k) < EI(i+1)+EI(j+1)) or all(Fb(i, j, k, u, v, w)+Fb(i, k, j, u, w, v)+Fb(j, k, i, v, w, u) <= room(i, j, k) for u in range(9) for v in range(9) for w in range(9)) for i in range(nC()) for j in range(nC()) for k in range(nC()))  # t1
```

The certificate's arrays, by value or by size: nV = 12; vc: 12; vs = [-1.0, -1.0, -1.0, -1.0, -1.0, -1.0, -1.0, -1.0, -1.0, 1.0, 1.0, 1.0]; vk: 12; nY = 57950; yy: 57951; nL = 1323; lam: 1324; tilt: 1323; sg: 12; dd: 12 × 3; pick = [[[0, 0, 0], [2, 0, 3], [0, 1, 0]], [[4, 0, 5], [0, 0, 0], [5, 0, 4]], [[0, 1, 0], [3, 0, 2], [0, 0, 0]]]; field: 25 × 25 × 25 × 3 × 3; k1 = 0.3543545629725997; k2 = 0.07460096062581045; nZ = 182; nR = 87; zs: 183; rs: 88; half = 0.7291391391391391; amp = 0.015614342636546008; fex = 2.727976164836267; nK = 596; tau: 597; nm: 596; wc: 596 × 20; wa: 596 × 20; nQ = 68781; ik: 68781; im: 68781; il: 68781; iq: 596 × 20 × 20; nD = [54, 41]; nd: 2 × 54; bw: 2 × 54; Td: 54 × 54 × 41 × 2; nC = 150; nH = 72; nA = 35; EI: 152; nF = [20, 20]; nG = [20, 20]; fa: 2 × 20; fv: 2 × 20 × 20; hd: 72 × 13 × 35 × 9; hk: 35; tol = 2e-08; cut: 150; rk: 72.

The calls to `show` printed:

```text
[6.437355525631497164273475e-5 +/- 3.18e-30]
[1.010628917869961179649591e-7 +/- 2.21e-19]
[2.729391017415180588818988 +/- 3.70e-14]
```

## Proof

Comments that start with `-->` or `/->` are Lean's own output: what is new in the first goal and its hypotheses before the next tactic, apart from very long entries. In them, … is a subterm that hasn't changed since that goal or hypothesis was last shown.

```lean
section PartFa
def Facts.v1 (F : Facts) := F.1
def Facts.v2 (F : Facts) := F.2.1
def Facts.v3 (F : Facts) := F.2.2.1
def Facts.v4 (F : Facts) := F.2.2.2.1
def Facts.v5 (F : Facts) := F.2.2.2.2.1
def Facts.l1 (F : Facts) := F.2.2.2.2.2.1
def Facts.l2 (F : Facts) := F.2.2.2.2.2.2.1
def Facts.l3 (F : Facts) := F.2.2.2.2.2.2.2.1

-- Left out here: 23 repetitive declarations (l4, l5, a1, …, t1).
end PartFa
section PartBase
open MeasureTheory Finset Real Filter
open scoped RealInnerProductSpace
noncomputable section
def Apart {N : ℕ} (x : Fin N → Space) : Prop := ∀ i j, i ≠ j → 1 ≤ ‖x i - x j‖
def tt (v : Space) : ℝ := ‖v‖^2-1
def mw (t : ℝ) : ℝ := exp (-0.2*t)
lemma mw_pos (t : ℝ) : 0 < mw t := exp_pos _
lemma tt_comm (a b : Space) : tt (a-b) = tt (b-a) := by simp [tt, norm_sub_rev]
lemma Apart.tt {N} {x : Fin N → Space} (h : Apart x) {i j} (n : i ≠ j) : 0 ≤ tt (x i - x j) := by
  have := h i j n; unfold _root_.tt; /-> this : 1 ≤ ‖x i - x j‖  ⊢ 0 ≤ ‖x i - x j‖ ^ 2 - 1 -/ nlinarith
lemma gInt {a : ℝ} (h : 0 < a) (c : Space) : ∫ y : Space, exp (-a*‖y-c‖^2) = √(π/a)^3 := by
  rw [integral_sub_right_eq_self (fun y : Space => exp (-a*‖y‖^2)), GaussianFourier.integral_rexp_neg_mul_sq_norm h,
    sqrt_eq_rpow, ← rpow_natCast, ← rpow_mul (by positivity)]
  norm_num
lemma gIntble {a : ℝ} (h : 0 < a) (c : Space) : Integrable fun y : Space => exp (-a*‖y-c‖^2) :=
  .of_integral_ne_zero (by rw [gInt h]; positivity)
lemma pack {N} {x : Fin N → Space} (h : Apart x) (c : Space) (S : Finset (Fin N)) : ∑ j ∈ S, mw (tt (c - x j)) ≤ 270 := by
  have I := (gIntble (a := 1/6) (by norm_num) c).const_mul (exp 0.45)
  --> I : Integrable (fun x => rexp 0.45 * rexp (-(1 / 6) * ‖x - c‖ ^ 2)) volume
  have h1 j : π/6 * mw (tt (c - x j)) ≤ ∫ y in Metric.ball (x j) (1/2), exp 0.45 * exp (-(1/6)*‖y-c‖^2) := by
    refine le_trans (le_of_eq ?_) (setIntegral_ge_of_const_le (c := mw (tt (c - x j))) measurableSet_ball measure_ball_lt_top.ne ?_ I.integrableOn)
    --> ⊢ π / 6 * mw (tt (c - x j)) = volume.real (Metric.ball (x j) (1 / 2)) • mw (tt (c - x j))
    · rw [Measure.real, EuclideanSpace.volume_ball_fin_three, ENNReal.toReal_mul, ENNReal.toReal_pow, ENNReal.toReal_ofReal (by positivity), ENNReal.toReal_ofReal (by positivity), smul_eq_mul]; /-> ⊢ π / 6 * mw (tt (c - x j)) = (1 / 2) ^ 3 * (π * 4 / 3) * mw (tt (c - x j)) -/ ring
    --> ⊢ ∀ x_1 ∈ Metric.ball (x j) (1 / 2), mw (tt (c - x j)) ≤ rexp 0.45 * rexp (-(1 / 6) * ‖x_1 - c‖ ^ 2)
    · intro y hy
      --> y : Space;  hy : y ∈ Metric.ball (x j) (1 / 2)
      --> ⊢ mw (tt (c - x j)) ≤ rexp 0.45 * rexp (-(1 / 6) * ‖y - c‖ ^ 2)
      rw [mem_ball_iff_norm] at hy
      --> hy : ‖y - x j‖ < 1 / 2
      have := norm_sub_le_norm_sub_add_norm_sub y (x j) c
      --> this : ‖y - c‖ ≤ ‖y - x j‖ + ‖x j - c‖
      rw [← exp_add, mw, exp_le_exp, tt_comm, tt]
      --> ⊢ -0.2 * (‖x j - c‖ ^ 2 - 1) ≤ 0.45 + -(1 / 6) * ‖y - c‖ ^ 2
      have : ‖y-c‖^2 ≤ (1/2+‖x j-c‖)^2 := by gcongr; /-> ⊢ ‖y - c‖ ≤ 1 / 2 + ‖x j - c‖ -/ linarith
      nlinarith [sq_nonneg (‖x j-c‖-5/2)]
  have h2 := sum_le_sum (s := S) fun j _ => h1 j
  --> h2 : ∑ i ∈ S, π / 6 * mw (tt (c - x i)) ≤ ∑ i ∈ S, ∫ (y : Space) in Metric.ball (x i) (1 / 2), rexp 0.45 * rexp (-(1 / 6) * ‖y - c‖ ^ 2)
  rw [← integral_biUnion_finset _ (fun _ _ => measurableSet_ball) (fun i _ j _ n => Metric.ball_disjoint_ball (by rw [dist_eq_norm]; linarith [h i j n])) (fun _ _ => I.integrableOn)] at h2
  --> h2 : ∑ i ∈ S, π / 6 * mw (tt (c - x i)) ≤ ∫ (x : Space) in ⋃ i ∈ S, Metric.ball (x i) (1 / 2), rexp 0.45 * rexp (-(1 / 6) * ‖x - c‖ ^ 2)
  have h3 := h2.trans (setIntegral_le_integral I (.of_forall fun _ => by positivity))
  --> h3 : ∑ i ∈ S, π / 6 * mw (tt (c - x i)) ≤ ∫ (x : Space), rexp 0.45 * rexp (-(1 / 6) * ‖x - c‖ ^ 2)
  rw [integral_const_mul, gInt (by norm_num), ← mul_sum] at h3
  --> h3 : π / 6 * ∑ i ∈ S, mw (tt (c - x i)) ≤ rexp 0.45 * √(π / (1 / 6)) ^ 3
  have h4 : exp 0.45 * √(π/(1/6))^3 ≤ 1.7*4.35^3 := by
    gcongr
    --> ⊢ rexp 0.45 ≤ 1.7
    · refine (exp_bound' (n := 2) ?_ ?_ ?_).trans ?_ <;> norm_num [sum_range_succ]
    --> ⊢ √(π / (1 / 6)) ≤ 4.35
    · rw [sqrt_le_iff]; constructor <;> norm_num; /-> ⊢ π / (1 / 6) ≤ 7569 / 400 -/ linarith [pi_lt_d2]
  nlinarith [pi_gt_d2]
lemma pack2 {N} {x : Fin N → Space} (h : Apart x) (i) : ∑ j ∈ univ.erase i, ∑ k ∈ (univ.erase i).erase j, mw (tt (x i - x j)) * mw (tt (x i - x k)) ≤ 72900 := by
  simp_rw [← mul_sum]
  --> ⊢ ∑ x_1 ∈ univ.erase i, mw (tt (x i - x x_1)) * ∑ i_1 ∈ (univ.erase i).erase x_1, mw (tt (x i - x i_1)) ≤ 72900
  refine (sum_le_sum fun j _ => mul_le_mul_of_nonneg_left (pack h _ _) (mw_pos _).le).trans ?_
  --> ⊢ ∑ i_1 ∈ univ.erase i, mw (tt (x i - x i_1)) * 270 ≤ 72900
  rw [← sum_mul]; /-> ⊢ (∑ i_1 ∈ univ.erase i, mw (tt (x i - x i_1))) * 270 ≤ 72900 -/ linarith [pack h (x i) (univ.erase i)]

def AvgGe (g : ℝ → ℝ) (c : ℝ) : Prop := ∀ᶠ L : ℝ in atTop, ∀ N : ℕ, 1.05362*L^3 ≤ N → ∀ x ∈ allowed N L,
  N*c ≤ ∑ i, ∑ j ∈ univ.erase i, g (tt (x i - x j))

lemma gInt2 {a b : ℝ} (ha : 0 < a) (hb : 0 < b) (u v : Space) :
    ∫ y : Space, exp (-a*‖y-u‖^2)*exp (-b*‖y-v‖^2) = √(π/(a+b))^3 * exp (-(a*b/(a+b))*‖u-v‖^2) := by
  rw [← gInt (add_pos ha hb) ((a/(a+b))•u+(b/(a+b))•v), ← integral_mul_const]
  congr 1; ext y; simp only [← exp_add]; congr 1
  simp only [norm_sub_sq_real, norm_add_sq_real, norm_smul, mul_pow, norm_eq_abs, sq_abs, inner_add_right, real_inner_smul_right, real_inner_smul_left]
  field_simp; ring

lemma ev_cube (M : ℝ) {r : ℝ} (h : 1 < r) : ∀ᶠ L : ℝ in atTop, (L+M)^3 ≤ r*L^3 := by
  have : Tendsto (fun L : ℝ => (1+M/L)^3) atTop (nhds ((1+0)^3)) := ((tendsto_const_nhds.div_atTop tendsto_id).const_add 1).pow 3
  filter_upwards [this.eventually_le_const (u := r) (by simpa), eventually_gt_atTop 0] with L h1 h2
  --> L : ℝ;  h1 : (1 + M / L) ^ 3 ≤ r;  h2 : 0 < L
  calc _ = (1+M/L)^3*L^3 := by field_simp
    _ ≤ _ := by gcongr

lemma ce0 (f : Space → ℝ) (I : Integrable f) : ∀ᶠ L : ℝ in atTop, ∀ N : ℕ, 1.05362*L^3 ≤ N → ∀ x ∈ _root_.box N L,
    Integrable (fun y => (∑ i, f (y - x i))^2) → N*(1.0536*(∫ y, f y)^2-0.000001) ≤ ∫ y, (∑ i, f (y - x i))^2 := by
  set F := ∫ y, f y
  --> ⊢ ∀ᶠ (L : ℝ) in atTop, ∀ (N : ℕ), 1.05362 * L ^ 3 ≤ ↑N → ∀ x ∈ _root_.box N L, … → ↑N * (1.0536 * F ^ 2 - 1e-6) ≤ …
  set l := 1.0536*F
  have I2 := I.const_mul (2*l)
  --> I2 : Integrable (fun x => 2 * l * f x) volume
  have T := (aecover_closedBall (μ := volume) (x := (0:Space)) (tendsto_id (x := atTop))).integral_tendsto_of_countably_generated I2.abs
  --> T : Tendsto (fun i => ∫ (x : Space) in Metric.closedBall 0 (id i), |2 * l * f x|) atTop (nhds (∫ (x : Space), |2 * l * f x|))
  obtain ⟨M, hM, M0⟩ := ((T.eventually_const_le (sub_lt_self _ (show (0:ℝ) < 0.000001 by norm_num))).and (eventually_ge_atTop 0)).exists
  --> M : ℝ
  --> hM : (∫ (x : Space), |2 * l * f x|) - 1e-6 ≤ ∫ (x : Space) in Metric.closedBall 0 (id M), |2 * l * f x|
  --> M0 : 0 ≤ M
  filter_upwards [ev_cube (2*M) (r := 1.00001) (by norm_num), eventually_ge_atTop 0] with L hL L0 N hN x hx IS
  --> L : ℝ;  hL : (L + 2 * M) ^ 3 ≤ 1.00001 * L ^ 3;  L0 : 0 ≤ L;  N : ℕ;  hN : 1.05362 * L ^ 3 ≤ ↑N
  --> x : Fin N → Space;  hx : x ∈ _root_.box N L;  IS : Integrable (fun y => (∑ i, f (y - x i)) ^ 2) volume
  let B : Set Space := WithLp.ofLp ⁻¹' Set.Icc (fun _ => -M) (fun _ => L+M)
  have mB : MeasurableSet B := measurableSet_Icc.preimage (by fun_prop)
  have vB : volume B = ENNReal.ofReal (L+2*M)^3 := by
    rw [(PiLp.volume_preserving_ofLp (Fin 3)).measure_preimage measurableSet_Icc.nullMeasurableSet, Real.volume_Icc_pi]
    --> ⊢ ∏ i, ENNReal.ofReal (L + M - -M) = ENNReal.ofReal (L + 2 * M) ^ 3
    simp [two_mul, add_assoc]
  have h1 i : 2*l*F-0.000001 ≤ ∫ y in B, 2*l*f (y - x i) := by
    have I3 := I2.abs.indicator (measurableSet_closedBall (x := 0) (ε := M)).compl
    --> I3 : Integrable ((Metric.closedBall 0 M)ᶜ.indicator fun a => |2 * l * f a|) volume
    have := integral_mono ((I2.sub I3).comp_sub_right (x i)) ((I2.comp_sub_right (x i)).indicator mB) (fun y => by
      --> y : Space
      --> ⊢ ((fun x => 2 * l * f x) - (Metric.closedBall 0 M)ᶜ.indicator fun a => |2 * l * f a|) (y - x i) ≤ B.indicator (fun t => 2 * l * f (t - x i)) y
      have : y - x i ∈ Metric.closedBall 0 M → y ∈ B := fun h => by
        --> h : y - x i ∈ Metric.closedBall 0 M  ⊢ y ∈ B
        have k k := abs_le.1 ((PiLp.norm_apply_le (y - x i) k).trans (mem_closedBall_zero_iff.1 h))
        --> k : ∀ (k : Fin 3), -M ≤ (y - x i).ofLp k ∧ (y - x i).ofLp k ≤ M
        simp only [PiLp.sub_apply] at k
        --> k : ∀ (k : Fin 3), -M ≤ y.ofLp k - (x i).ofLp k ∧ y.ofLp k - (x i).ofLp k ≤ M
        constructor <;> intro j <;> dsimp only <;> linarith [(k j).1, (k j).2, (hx i j).1, (hx i j).2]
      by_cases a : y - x i ∈ Metric.closedBall 0 M
      --> a : y - x i ∈ Metric.closedBall 0 M
      · simp [-Metric.mem_closedBall, a, this a]
      --> a : y - x i ∉ Metric.closedBall 0 M
      by_cases b : y ∈ B <;> simp [-Metric.mem_closedBall, -abs_mul, a, b, le_abs_self])
    --> this : ∫ (x_1 : Space), ((fun x => 2 * l * f x) - (Metric.closedBall 0 M)ᶜ.indicator fun a => |2 * l * f a|) (x_1 - x i) ≤ ∫ (x_1 : Space), B.indicator (fun t => 2 * l * f (t - x i)) x_1
    rw [integral_sub_right_eq_self, integral_sub' I2 I3, integral_indicator mB, integral_indicator measurableSet_closedBall.compl, setIntegral_compl measurableSet_closedBall I2.abs, integral_const_mul] at this
    --> this : (2 * l * ∫ (a : Space), f a) - ((∫ (x : Space), |2 * l * f x|) - ∫ (x : Space) in Metric.closedBall 0 M, |2 * l * f x|) ≤ ∫ (x_1 : Space) in B, 2 * l * f (x_1 - x i) ∂volume
    simp only [id] at hM
    --> hM : (∫ (x : Space), |2 * l * f x|) - 1e-6 ≤ ∫ (x : Space) in Metric.closedBall 0 M, |2 * l * f x|
    linarith
  have h2 := sum_le_sum (s := univ) fun i _ => h1 i
  --> h2 : ∑ i, (2 * l * F - 1e-6) ≤ ∑ i, ∫ (y : Space) in B, 2 * l * f (y - x i)
  have I4 (i) (_ : i ∈ univ) := (I2.comp_sub_right (x i)).restrict (s := B)
  --> I4 : ∀ i ∈ univ, Integrable (fun t => 2 * l * f (t - x i)) (volume.restrict B)
  rw [← integral_finset_sum _ I4] at h2
  --> h2 : ∑ i, (2 * l * F - 1e-6) ≤ ∫ (a : Space) in B, ∑ i, 2 * l * f (a - x i)
  have : IsFiniteMeasure (volume.restrict B) := ⟨by simp [vB]⟩
  have h3 := h2.trans (integral_mono (integrable_finset_sum _ I4) (IS.restrict.add (integrable_const (l^2))) fun y => by
    --> y : Space  ⊢ ∑ i, 2 * l * f (y - x i) ≤ ((fun y => (∑ i, f (y - x i)) ^ 2) + fun x => l ^ 2) y
    simp only [← mul_sum, Pi.add_apply]; /-> ⊢ 2 * l * ∑ i, f (y - x i) ≤ (∑ i, f (y - x i)) ^ 2 + l ^ 2 -/ nlinarith [sq_nonneg (∑ i, f (y - x i) - l)])
  --> h3 : ∑ i, (2 * l * F - 1e-6) ≤ ∫ (x_1 : Space) in B, ((fun y => (∑ i, f (y - x i)) ^ 2) + fun x => l ^ 2) x_1
  rw [integral_add' IS.restrict (integrable_const _), setIntegral_const, Measure.real, vB, ENNReal.toReal_pow, ENNReal.toReal_ofReal (by positivity)] at h3
  --> h3 : ∑ i, (2 * l * F - 1e-6) ≤ ∫ (a : Space) in B, (∑ i, f (a - x i)) ^ 2 ∂volume + (L + 2 * M) ^ 3 • l ^ 2
  have h4 := setIntegral_le_integral (s := B) IS (.of_forall fun _ => by positivity)
  --> h4 : ∫ (x_1 : Space) in B, (∑ i, f (x_1 - x i)) ^ 2 ∂volume ≤ ∫ (x_1 : Space), (∑ i, f (x_1 - x i)) ^ 2 ∂volume
  have h5 : 1.0536*(L+2*M)^3*F^2 ≤ N*F^2 := by gcongr; /-> ⊢ 1.0536 * (L + 2 * M) ^ 3 ≤ ↑N -/ linarith [pow_nonneg L0 3]
  simp only [sum_const, card_fin, nsmul_eq_mul, smul_eq_mul, l] at h3
  --> h3 : ↑N * (2 * (1.0536 * F) * F - 1e-6) ≤ … + (L + 2 * M) ^ 3 * (1.0536 * F) ^ 2
  linarith

def atom (a p q t : ℝ) : ℝ := (p+q*(1+t))*exp (-a*(1+t))
def cePhi (n : ℕ) (c a : ℕ → ℝ) (t : ℝ) := ∑ m ∈ range n, ∑ k ∈ range n, atom (a m*a k/(a m+a k)) (c m*c k*√(π/(a m+a k))^3) 0 t

theorem ce (n : ℕ) (c a : ℕ → ℝ) (ha : ∀ m ∈ range n, 0 < a m) : AvgGe (cePhi n c a)
    (1.0536*(∑ m ∈ range n, c m*√(π/a m)^3)^2 - (∑ m ∈ range n, ∑ k ∈ range n, c m*c k*√(π/(a m+a k))^3) - 0.000001) := by
  let f (y : Space) := ∑ m ∈ range n, c m*exp (-a m*‖y-0‖^2)
  have I m hm := (gIntble (ha m hm) 0).const_mul (c m)
  --> I : ∀ m ∈ range n, Integrable (fun x => c m * rexp (-a m * ‖x - 0‖ ^ 2)) volume
  have e : ∫ y, f y = ∑ m ∈ range n, c m*√(π/a m)^3 := by
    rw [integral_finset_sum _ I]; /-> ⊢ ∑ i ∈ range n, ∫ (a_1 : Space), c i * rexp (-a i * ‖a_1 - 0‖ ^ 2) = ∑ m ∈ range n, c m * √(π / a m) ^ 3 -/ exact sum_congr rfl fun m hm => by rw [integral_const_mul, gInt (ha m hm)]
  have k u v : Integrable (fun y => f (y-u)*f (y-v)) ∧ ∫ y, f (y-u)*f (y-v) = cePhi n c a (tt (u-v)) := by
    have I m (hm : m ∈ range n) k (hk : k ∈ range n) : Integrable fun y : Space => c m*c k*(exp (-a m*‖y-u‖^2)*exp (-a k*‖y-v‖^2)) := by
      have h1 := ha m hm; have h2 := ha k hk
      --> h1 : 0 < a m;  h2 : 0 < a k
      exact .const_mul (.of_integral_ne_zero (by rw [gInt2 h1 h2]; positivity)) _
    simp only [f, sum_mul_sum, sub_zero, mul_mul_mul_comm (c _) (exp _)]
    --> ⊢ Integrable (fun y => ∑ x ∈ range n, ∑ x_1 ∈ range n, c x * c x_1 * (rexp (-a x * ‖y - u‖ ^ 2) * rexp (-a x_1 * ‖y - v‖ ^ 2))) volume ∧ ∫ (y : Space), ∑ x ∈ range n, ∑ x_1 ∈ range n, c x * c x_1 * (rexp (-a x * ‖y - u‖ ^ 2) * rexp (-a x_1 * ‖y - v‖ ^ 2)) = cePhi n c a (tt (u - v))
    have I2 m hm := integrable_finset_sum _ (I m hm)
    --> I2 : ∀ m ∈ range n, Integrable (fun a_1 => ∑ i ∈ range n, c m * c i * (rexp (-a m * ‖a_1 - u‖ ^ 2) * rexp (-a i * ‖a_1 - v‖ ^ 2))) volume
    refine ⟨integrable_finset_sum _ I2, ?_⟩
    --> ⊢ ∫ (y : Space), ∑ x ∈ range n, ∑ x_1 ∈ range n, c x * c x_1 * (rexp (-a x * ‖y - u‖ ^ 2) * rexp (-a x_1 * ‖y - v‖ ^ 2)) = cePhi n c a (tt (u - v))
    rw [integral_finset_sum _ I2]; refine sum_congr rfl fun m hm => ?_
    --> m : ℕ;  hm : m ∈ range n
    --> ⊢ ∫ (a_1 : Space), ∑ i ∈ range n, c m * c i * (rexp (-a m * ‖a_1 - u‖ ^ 2) * rexp (-a i * ‖a_1 - v‖ ^ 2)) = ∑ k ∈ range n, atom (a m * a k / (a m + a k)) (c m * c k * √(π / (a m + a k)) ^ 3) 0 (tt (u - v))
    rw [integral_finset_sum _ (I m hm)]; refine sum_congr rfl fun k hk => ?_
    --> k : ℕ;  hk : k ∈ range n
    --> ⊢ ∫ (a_1 : Space), c m * c k * (rexp (-a m * ‖a_1 - u‖ ^ 2) * rexp (-a k * ‖a_1 - v‖ ^ 2)) = …
    rw [integral_const_mul, gInt2 (ha m hm) (ha k hk)]; /-> ⊢ c m * c k * (√(π / (a m + a k)) ^ 3 * rexp (-(a m * a k / (a m + a k)) * ‖u - v‖ ^ 2)) = … -/ simp [atom, tt, mul_assoc]
  filter_upwards [ce0 f (integrable_finset_sum _ I)] with L h N hN x hx
  --> L : ℝ
  --> h : ∀ (N : ℕ), 1.05362 * L ^ 3 ≤ ↑N → ∀ x ∈ _root_.box N L, Integrable (fun y => (∑ i, f (y - x i)) ^ 2) volume → ↑N * (1.0536 * (∫ (y : Space), f y) ^ 2 - 1e-6) ≤ ∫ (y : Space), (∑ i, f (y - x i)) ^ 2
  --> N : ℕ;  hN : 1.05362 * L ^ 3 ≤ ↑N;  x : Fin N → Space;  hx : x ∈ allowed N L
  --> ⊢ ↑N * … ≤ ∑ i, ∑ j ∈ univ.erase i, cePhi n c a (tt (x i - x j))
  have h := h N hN x hx.1
  --> h : Integrable (fun y => (∑ i, f (y - x i)) ^ 2) volume → ↑N * (1.0536 * (∫ (y : Space), f y) ^ 2 - 1e-6) ≤ ∫ (y : Space), (∑ i, f (y - x i)) ^ 2
  simp only [sq (∑ i : Fin N, _), Fintype.sum_mul_sum] at h
  --> h : Integrable (fun y => ∑ i, ∑ j, f (y - x i) * f (y - x j)) volume → … ≤ ∫ (y : Space), ∑ i, ∑ j, f (y - x i) * f (y - x j)
  have I2 i := integrable_finset_sum univ fun j _ => (k (x i) (x j)).1
  --> I2 : ∀ (i : Fin N), Integrable (fun a => ∑ i_1, f (a - x i) * f (a - x i_1)) volume
  have h := h (integrable_finset_sum _ fun i _ => I2 i)
  --> h : ↑N * (1.0536 * (∫ (y : Space), f y) ^ 2 - 1e-6) ≤ ∫ (y : Space), ∑ i, ∑ j, f (y - x i) * f (y - x j)
  rw [integral_finset_sum _ fun i _ => I2 i, e] at h
  --> h : ↑N * (1.0536 * (∑ m ∈ range n, c m * √(π / a m) ^ 3) ^ 2 - 1e-6) ≤ ∑ i, ∫ (a : Space), ∑ i_1, f (a - x i) * f (a - x i_1)
  have h2 i : ∫ y, ∑ j, f (y - x i)*f (y - x j) ≤ ∑ j ∈ univ.erase i, cePhi n c a (tt (x i - x j)) + (∑ m ∈ range n, ∑ k ∈ range n, c m*c k*√(π/(a m+a k))^3) := by
    rw [integral_finset_sum _ fun j _ => (k _ _).1, ← sum_erase_add _ _ (mem_univ i)]
    --> ⊢ (∑ x_1 ∈ univ.erase i, ∫ (a : Space), f (a - x i) * f (a - x x_1)) + ∫ (a : Space), f (a - x i) * f (a - x i) ≤ …
    simp only [(k _ _).2]
    --> ⊢ ∑ x_1 ∈ univ.erase i, cePhi n c a (tt (x i - x x_1)) + cePhi n c a (tt (x i - x i)) ≤ ∑ x_1 ∈ univ.erase i, cePhi n c a (tt (x i - x x_1)) + …
    exact add_le_add le_rfl (by simp [cePhi, atom, tt])
  have h := h.trans (sum_le_sum fun i _ => h2 i)
  --> h : … ≤ ∑ i, (∑ j ∈ univ.erase i, cePhi n c a (tt (x i - x j)) + ∑ m ∈ range n, ∑ k ∈ range n, c m * c k * √(π / (a m + a k)) ^ 3)
  rw [sum_add_distrib, sum_const, card_fin, nsmul_eq_mul] at h
  --> h : … ≤ ∑ x_1, ∑ j ∈ univ.erase x_1, cePhi n c a (tt (x x_1 - x j)) + ↑N * …
  linarith
lemma ce_sum {S : Finset ℕ} {f : ℕ → ℝ → ℝ} {c : ℕ → ℝ} {g : ℝ → ℝ} (h : ∀ r ∈ S, AvgGe (f r) (c r)) (hg : ∀ t, 0 ≤ t → ∑ r ∈ S, f r t ≤ g t+0.000004*mw t) : AvgGe g (∑ r ∈ S, c r-0.0011) := by
  filter_upwards [S.eventually_all.2 h] with L h N hN x hx
  --> L : ℝ
  --> h : ∀ i ∈ S, ∀ (N : ℕ), 1.05362 * L ^ 3 ≤ ↑N → ∀ x ∈ allowed N L, ↑N * c i ≤ ∑ i_1, ∑ j ∈ univ.erase i_1, f i (tt (x i_1 - x j))
  --> N : ℕ;  hN : 1.05362 * L ^ 3 ≤ ↑N;  x : Fin N → Space;  hx : x ∈ allowed N L
  --> ⊢ ↑N * (∑ r ∈ S, c r - 11e-4) ≤ ∑ i, ∑ j ∈ univ.erase i, g (tt (x i - x j))
  have h := sum_le_sum fun r hr => h r hr N hN x hx
  --> h : ∑ i ∈ S, ↑N * c i ≤ ∑ i ∈ S, ∑ i_1, ∑ j ∈ univ.erase i_1, f i (tt (x i_1 - x j))
  simp only [sum_comm (s := S) (α := Fin N), ← mul_sum] at h
  --> h : ↑N * ∑ i ∈ S, c i ≤ ∑ x_1, ∑ y ∈ univ.erase x_1, ∑ x_2 ∈ S, f x_2 (tt (x x_1 - x y))
  have k i : ∑ j ∈ univ.erase i, ∑ r ∈ S, f r (tt (x i-x j)) ≤ ∑ j ∈ univ.erase i, g (tt (x i-x j))+0.0011 := by
    refine (sum_le_sum fun j hj => hg _ (Apart.tt hx.2 (ne_of_mem_erase hj).symm)).trans ?_
    --> ⊢ ∑ i_1 ∈ univ.erase i, (g (tt (x i - x i_1)) + 4e-6 * mw (tt (x i - x i_1))) ≤ …
    rw [sum_add_distrib, ← mul_sum]; /-> ⊢ ∑ x_1 ∈ univ.erase i, g (tt (x i - x x_1)) + 4e-6 * ∑ i_1 ∈ univ.erase i, mw (tt (x i - x i_1)) ≤ … -/ linarith [pack hx.2 (x i) (univ.erase i)]
  have h := h.trans (sum_le_sum fun i _ => k i)
  --> h : ↑N * ∑ i ∈ S, c i ≤ ∑ i, (∑ j ∈ univ.erase i, g (tt (x i - x j)) + 11e-4)
  rw [sum_add_distrib, sum_const, card_fin, nsmul_eq_mul] at h
  --> h : ↑N * ∑ i ∈ S, c i ≤ ∑ x_1, ∑ j ∈ univ.erase x_1, g (tt (x x_1 - x j)) + ↑N * 11e-4
  linarith
lemma count64 {N} {x : Fin N → Space} (h : Apart x) (c : Space) (S : Finset (Fin N)) (k : ∀ j ∈ S, ‖x j-c‖ ≤ 3/2) : (#S:ℝ) ≤ 64 := by
  have := measureReal_mono (μ := volume) (s₁ := ⋃ j ∈ S, Metric.ball (x j) (1/2)) (s₂ := Metric.ball c 2) (Set.iUnion₂_subset fun j h => Metric.ball_subset_ball' (by rw [dist_eq_norm]; linarith [k j h])) measure_ball_lt_top.ne
  --> this : volume.real (⋃ j ∈ S, Metric.ball (x j) (1 / 2)) ≤ volume.real (Metric.ball c 2)
  rw [measureReal_biUnion_finset (fun i _ j _ n => Metric.ball_disjoint_ball (by rw [dist_eq_norm]; linarith [h i j n])) (fun _ _ => measurableSet_ball) fun _ _ => measure_ball_lt_top.ne] at this
  --> this : ∑ p ∈ S, volume.real (Metric.ball (x p) (1 / 2)) ≤ volume.real (Metric.ball c 2)
  norm_num [Measure.real, ENNReal.toReal_ofReal (show 0 ≤ π*4/3 by positivity)] at this
  --> this : ↑(#S) * (1 / 8 * (π * 4 / 3)) ≤ 8 * (π * 4 / 3)
  nlinarith [pi_pos]
end
end PartBase

section PartGau
open MeasureTheory Finset Real Filter
open scoped RealInnerProductSpace
noncomputable section
def gd (t : ℝ) (z : Space) : ℝ := exp (-(1/(2*t))*‖z‖^2)/√(π*(2*t))^3
lemma gd_nn (t z) : 0 ≤ gd t z := by unfold gd; /-> ⊢ 0 ≤ rexp (-(1 / (2 * t)) * ‖z‖ ^ 2) / √(π * (2 * t)) ^ 3 -/ positivity
@[fun_prop] lemma gd_c (t) : Continuous (gd t) := by unfold gd; /-> ⊢ Continuous fun z => rexp (-(1 / (2 * t)) * ‖z‖ ^ 2) / √(π * (2 * t)) ^ 3 -/ fun_prop
def ga (t : ℝ) : Measure Space := if 0 < t then volume.withDensity fun z => .ofReal (gd t z) else .dirac 0
section
variable {t s a b : ℝ}
lemma ga_int (h : 0 < t) (F : Space → ℝ) : ∫ z, F z ∂ga t = ∫ z, gd t z * F z := by
  rw [ga, if_pos h, integral_withDensity_eq_integral_toReal_smul (by fun_prop) (by simp)]
  --> ⊢ ∫ (x : Space), (ENNReal.ofReal (gd t x)).toReal • F x ∂volume = ∫ (z : Space), gd t z * F z
  simp [gd_nn]
instance : IsProbabilityMeasure (ga t) := by
  by_cases h : 0 < t
  --> h : 0 < t
  · have h1 := ga_int h fun _ => 1
    --> h1 : ∫ (z : Space), 1 ∂ga t = ∫ (z : Space), gd t z * 1
    have h2 := gInt (a := 1/(2*t)) (by positivity) 0
    --> h2 : ∫ (y : Space), rexp (-(1 / (2 * t)) * ‖y - 0‖ ^ 2) = √(π / (1 / (2 * t))) ^ 3
    simp only [sub_zero, div_div_eq_mul_div, div_one] at h2
    --> h2 : ∫ (y : Space), rexp (-(1 / (2 * t)) * ‖y‖ ^ 2) = √(π * (2 * t)) ^ 3
    simp only [mul_one, gd, integral_div, h2] at h1
    --> h1 : ∫ (z : Space), 1 ∂ga t = √(π * (2 * t)) ^ 3 / √(π * (2 * t)) ^ 3
    rw [div_self (by positivity)] at h1
    --> h1 : ∫ (z : Space), 1 ∂ga t = 1
    exact isProbabilityMeasure_iff_real.2 (by simpa using h1)
  --> h : ¬0 < t
  · rw [ga, if_neg h]; /-> ⊢ IsProbabilityMeasure (Measure.dirac 0) -/ infer_instance
lemma ga_neg (h : 0 < t) (F : Space → ℝ) : ∫ z, F (-z) ∂ga t = ∫ z, F z ∂ga t := by
  rw [ga_int h, ga_int h, ← integral_neg_eq_self]; /-> ⊢ ∫ (x : Space), gd t (-x) * F (- -x) = ∫ (z : Space), gd t z * F z -/ simp [gd]
lemma ga_sq (h : 0 < t) : ∫ z, ‖z‖^2 ∂ga t = 3*t := by
  have k (n : ℕ) : ∫ z, ‖z‖^n ∂ga t = (3*volume.real (Metric.ball (0:Space) 1)/√(π*(2*t))^3/2) * ((2*t)^((n+3:ℝ)/2)*Gamma ((n+3)/2)) := by
    rw [ga_int h]
    --> ⊢ ∫ (z : Space), gd t z * ‖z‖ ^ n = …
    refine (integral_fun_norm_addHaar (volume : Measure Space) fun r => exp (-(1/(2*t))*r^2)/√(π*(2*t))^3*r^n).trans ?_
    --> ⊢ Module.finrank ℝ Space • volume.real (Metric.ball 0 1) • ∫ (y : ℝ) in Set.Ioi 0, y ^ (Module.finrank ℝ Space - 1) • (rexp (-(1 / (2 * t)) * y ^ 2) / √(π * (2 * t)) ^ 3 * y ^ n) = …
    have := integral_rpow_mul_exp_neg_mul_rpow (p := 2) (q := (n+2:ℕ)) (b := 1/(2*t)) (by simp) (by linarith [(n+2).cast_nonneg (α := ℝ)]) (by positivity)
    --> this : ∫ (x : ℝ) in Set.Ioi 0, x ^ ↑(n + 2) * rexp (-(1 / (2 * t)) * x ^ 2) = (1 / (2 * t)) ^ (-(↑(n + 2) + 1) / 2) * (1 / 2) * Gamma ((↑(n + 2) + 1) / 2)
    simp only [rpow_natCast, rpow_two] at this
    --> this : ∫ (x : ℝ) in Set.Ioi 0, x ^ (n + 2) * rexp (-(1 / (2 * t)) * x ^ 2) = …
    have e (y : ℝ) : y^2*(exp (-(1/(2*t))*y^2)/√(π*(2*t))^3*y^n) = y^(n+2)*exp (-(1/(2*t))*y^2)/√(π*(2*t))^3 := by ring
    simp only [finrank_euclideanSpace_fin, smul_eq_mul, Nat.reduceSub, e, integral_div, this]
    --> ⊢ 3 • (volume.real (Metric.ball 0 1) * ((1 / (2 * t)) ^ (-(↑(n + 2) + 1) / 2) * (1 / 2) * Gamma ((↑(n + 2) + 1) / 2) / √(π * (2 * t)) ^ 3)) = …
    rw [neg_div, rpow_neg_eq_inv_rpow, inv_div]; push_cast; /-> ⊢ 3 • (volume.real (Metric.ball 0 1) * ((2 * t / 1) ^ ((↑n + 2 + 1) / 2) * (1 / 2) * Gamma ((↑n + 2 + 1) / 2) / √(π * (2 * t)) ^ 3)) = … -/ ring_nf
  have h0 := k 0
  --> h0 : ∫ (z : Space), ‖z‖ ^ 0 ∂ga t = 3 * volume.real (Metric.ball 0 1) / √(π * (2 * t)) ^ 3 / 2 * ((2 * t) ^ ((↑0 + 3) / 2) * Gamma ((↑0 + 3) / 2))
  simp only [pow_zero, integral_const, probReal_univ, smul_eq_mul, Nat.cast_zero, zero_add] at h0
  --> h0 : 1 * 1 = 3 * volume.real (Metric.ball 0 1) / √(π * (2 * t)) ^ 3 / 2 * ((2 * t) ^ (3 / 2) * Gamma (3 / 2))
  rw [k, show (((2:ℕ):ℝ)+3)/2 = 3/2+1 by norm_num, Gamma_add_one (by simp), rpow_add_one (by positivity)]
  --> ⊢ 3 * volume.real (Metric.ball 0 1) / √(π * (2 * t)) ^ 3 / 2 * ((2 * t) ^ (3 / 2) * (2 * t) * (3 / 2 * Gamma (3 / 2))) = 3 * t
  linear_combination -3*t*h0
lemma ga_sqI (h : 0 < t) : Integrable (fun z => ‖z‖^2) (ga t) := .of_integral_ne_zero (by rw [ga_sq h]; /-> ⊢ 3 * t ≠ 0 -/ positivity)
lemma ga_idI (h : 0 < t) : Integrable (fun z => z) (ga t) :=
  ((ga_sqI h).add (integrable_const 1)).mono' (by fun_prop) (.of_forall fun z => by simp only [Pi.add_apply]; /-> ⊢ ‖z‖ ≤ ‖z‖ ^ 2 + 1 -/ nlinarith [sq_nonneg (‖z‖-1), norm_nonneg z])
lemma ga_quad (h : 0 < t) (c d : ℝ) (u : Space) : ∫ z, c+⟪u,z⟫+d*‖z‖^2 ∂ga t = c+d*(3*t) := by
  have I : Integrable (fun z => ⟪u,z⟫) (ga t) := (ga_idI h).const_inner u
  rw [integral_add (by exact (integrable_const c).add I) ((ga_sqI h).const_mul d), integral_add (integrable_const c) I, integral_const_mul, ga_sq h]
  --> ⊢ ∫ (a : Space), c ∂ga t + ∫ (a : Space), ⟪u, a⟫ ∂ga t + d * (3 * t) = c + d * (3 * t)
  have := ga_neg h fun z => ⟪u,z⟫
  --> this : ∫ (z : Space), ⟪u, -z⟫ ∂ga t = ∫ (z : Space), ⟪u, z⟫ ∂ga t
  simp [integral_neg] at this ⊢; /-> this : -∫ (a : Space), ⟪u, a⟫ ∂ga t = ∫ (z : Space), ⟪u, z⟫ ∂ga t  ⊢ ∫ (a : Space), ⟪u, a⟫ ∂ga t = 0 -/ linarith
macro "ipx" : tactic => `(tactic| simp only [norm_sub_sq_real, norm_add_sq_real, norm_smul, norm_neg, norm_zero, mul_pow, norm_eq_abs, sq_abs, inner_add_right, inner_add_left, inner_sub_right, inner_sub_left, inner_neg_left, inner_neg_right, inner_zero_left, inner_zero_right, real_inner_smul_right, real_inner_smul_left, real_inner_self_eq_norm_sq])
lemma master (h : 0 < t) (ha : 0 ≤ a) (c d e : ℝ) (u v : Space) :
    ∫ z, (c+⟪u,z⟫+d*‖z‖^2)*exp (-a*‖z‖^2+⟪v,z⟫+e) ∂ga t =
    (c+t/(1+2*t*a)*⟪u,v⟫+d*((t/(1+2*t*a))^2*‖v‖^2+3*(t/(1+2*t*a))))/√(1+2*t*a)^3*exp (e+t/(1+2*t*a)*‖v‖^2/2) := by
  set s := t/(1+2*t*a)
  --> ⊢ … = (c + s * ⟪u, v⟫ + d * (s ^ 2 * ‖v‖ ^ 2 + 3 * s)) / √(1 + 2 * t * a) ^ 3 * rexp (e + s * ‖v‖ ^ 2 / 2)
  have hs : 0 < s := by positivity
  have k z : gd t (z+s•v)*exp (-a*‖z+s•v‖^2+⟪v,z+s•v⟫+e) = exp (e+s*‖v‖^2/2)/√(1+2*t*a)^3*gd s z := by
    rw [gd, gd, div_mul_div_comm, div_mul_eq_mul_div, ← exp_add, ← exp_add, ← mul_pow, ← sqrt_mul (by positivity)]
    --> ⊢ rexp (-(1 / (2 * t)) * ‖z + s • v‖ ^ 2 + …) / √(π * (2 * t)) ^ 3 = rexp (e + s * ‖v‖ ^ 2 / 2 + -(1 / (2 * s)) * ‖z‖ ^ 2) / √((1 + 2 * t * a) * (π * (2 * s))) ^ 3
    congr 2
    --> ⊢ -(1 / (2 * t)) * ‖z + s • v‖ ^ 2 + … = e + s * ‖v‖ ^ 2 / 2 + -(1 / (2 * s)) * ‖z‖ ^ 2
    · ipx; rw [real_inner_comm z]; simp only [s]; field_simp; /-> ⊢ -((1 + 2 * t * a) * (‖z‖ ^ 2 * (1 + 2 * t * a) + 2 * t * ⟪z, v⟫) + t ^ 2 * ‖v‖ ^ 2) + 2 * t * (-(a * ((1 + 2 * t * a) * (‖z‖ ^ 2 * (1 + 2 * t * a) + 2 * t * ⟪z, v⟫) + t ^ 2 * ‖v‖ ^ 2)) + (1 + 2 * t * a) * ((1 + 2 * t * a) * ⟪z, v⟫ + t * ‖v‖ ^ 2) + (1 + 2 * t * a) ^ 2 * e) = (1 + 2 * t * a) * (t * (2 * (1 + 2 * t * a) * e + t * ‖v‖ ^ 2) + -(‖z‖ ^ 2 * (1 + 2 * t * a) ^ 2)) -/ ring
    --> ⊢ √(π * (2 * t)) = √((1 + 2 * t * a) * (π * (2 * s)))
    · congr 1; simp only [s]; /-> ⊢ π * (2 * t) = (1 + 2 * t * a) * (π * (2 * (t / (1 + 2 * t * a)))) -/ field_simp
  calc _ = exp (e+s*‖v‖^2/2)/√(1+2*t*a)^3 * ∫ z, (c+s*⟪u,v⟫+d*s^2*‖v‖^2)+⟪u+(2*d*s)•v,z⟫+d*‖z‖^2 ∂ga s := by
        rw [ga_int h, ga_int hs, ← integral_add_right_eq_self _ (s•v), ← integral_const_mul]
        --> ⊢ ∫ (x : Space), gd t (x + s • v) * ((c + ⟪u, x + s • v⟫ + d * ‖x + s • v‖ ^ 2) * rexp (-a * ‖x + s • v‖ ^ 2 + ⟪v, x + s • v⟫ + e)) ∂volume = ∫ (a_1 : Space), … * (gd s a_1 * (… + ⟪u + (2 * d * s) • v, a_1⟫ + d * ‖a_1‖ ^ 2))
        congr 1; ext z; rw [← mul_assoc _ (gd s z), ← k]
        --> z : Space
        --> ⊢ gd t (z + s • v) * ((c + ⟪u, z + s • v⟫ + d * ‖z + s • v‖ ^ 2) * rexp (-a * ‖z + s • v‖ ^ 2 + ⟪v, z + s • v⟫ + e)) = gd t (z + s • v) * rexp (-a * ‖z + s • v‖ ^ 2 + ⟪v, z + s • v⟫ + e) * (… + ⟪u + (2 * d * s) • v, z⟫ + d * ‖z‖ ^ 2)
        generalize exp _ = E
        --> E : ℝ  ⊢ gd t (z + s • v) * (… * E) = gd t (z + s • v) * E * …
        ipx; rw [real_inner_comm z v]; /-> ⊢ gd t (z + s • v) * ((c + (⟪u, z⟫ + s * ⟪u, v⟫) + d * (‖z‖ ^ 2 + 2 * (s * ⟪z, v⟫) + s ^ 2 * ‖v‖ ^ 2)) * E) = gd t (z + s • v) * E * (… + (⟪u, z⟫ + 2 * d * s * ⟪z, v⟫) + d * ‖z‖ ^ 2) -/ ring
    _ = _ := by rw [ga_quad hs]; /-> ⊢ … * (… + d * (3 * s)) = … -/ ring
lemma ga_mgf (h : 0 < t) (v : Space) : ∫ z, exp (⟪v,z⟫-t*‖v‖^2/2) ∂ga t = 1 := by
  refine Eq.trans (by simp [sub_eq_add_neg]) ((master h le_rfl 1 0 (-(t*‖v‖^2/2)) 0 v).trans ?_)
  --> ⊢ (1 + t / (1 + 2 * t * 0) * ⟪0, v⟫ + 0 * ((t / (1 + 2 * t * 0)) ^ 2 * ‖v‖ ^ 2 + 3 * (t / (1 + 2 * t * 0)))) / √(1 + 2 * t * 0) ^ 3 * rexp (-(t * ‖v‖ ^ 2 / 2) + t / (1 + 2 * t * 0) * ‖v‖ ^ 2 / 2) = 1
  ring_nf; /-> ⊢ t * ⟪0, v⟫ * (√1)⁻¹ ^ 3 * rexp 0 + (√1)⁻¹ ^ 3 * rexp 0 = 1 -/ simp
lemma ga_atom (h : 0 < t) (ha : 0 ≤ a) (p q : ℝ) (x : Space) : ∫ z, atom a p q (tt (x+z)) ∂ga t =
    atom (a/(1+2*t*a)) ((p+3*t*q/(1+2*t*a))/√(1+2*t*a)^3) (q/(1+2*t*a)^2/√(1+2*t*a)^3) (tt x) := by
  simp only [atom, tt, add_sub_cancel]
  --> ⊢ ∫ (z : Space), (p + q * ‖x + z‖ ^ 2) * rexp (-a * ‖x + z‖ ^ 2) ∂ga t = ((p + 3 * t * q / (1 + 2 * t * a)) / √(1 + 2 * t * a) ^ 3 + q / (1 + 2 * t * a) ^ 2 / √(1 + 2 * t * a) ^ 3 * ‖x‖ ^ 2) * rexp (-(a / (1 + 2 * t * a)) * ‖x‖ ^ 2)
  refine Eq.trans ?_ ((master h ha (p+q*‖x‖^2) q (-a*‖x‖^2) ((2*q)•x) ((-2*a)•x)).trans ?_)
  --> ⊢ … = ∫ (z : Space), (p + q * ‖x‖ ^ 2 + ⟪(2 * q) • x, z⟫ + q * ‖z‖ ^ 2) * rexp (-a * ‖z‖ ^ 2 + ⟪(-2 * a) • x, z⟫ + -a * ‖x‖ ^ 2) ∂ga t
  · congr 1; ext z; ipx; /-> z : Space  ⊢ (p + q * (‖x‖ ^ 2 + 2 * ⟪x, z⟫ + ‖z‖ ^ 2)) * rexp (-a * (‖x‖ ^ 2 + 2 * ⟪x, z⟫ + ‖z‖ ^ 2)) = (p + q * ‖x‖ ^ 2 + 2 * q * ⟪x, z⟫ + q * ‖z‖ ^ 2) * rexp (-a * ‖z‖ ^ 2 + -2 * a * ⟪x, z⟫ + -a * ‖x‖ ^ 2) -/ ring_nf
  --> ⊢ (p + q * ‖x‖ ^ 2 + t / (1 + 2 * t * a) * ⟪(2 * q) • x, (-2 * a) • x⟫ + q * ((t / (1 + 2 * t * a)) ^ 2 * ‖(-2 * a) • x‖ ^ 2 + 3 * (t / (1 + 2 * t * a)))) / √(1 + 2 * t * a) ^ 3 * rexp (-a * ‖x‖ ^ 2 + t / (1 + 2 * t * a) * ‖(-2 * a) • x‖ ^ 2 / 2) = …
  · ipx; congr 1; swap; congr 1
    --> ⊢ -a * ‖x‖ ^ 2 + t / (1 + 2 * t * a) * ((-2) ^ 2 * a ^ 2 * ‖x‖ ^ 2) / 2 = -(a / (1 + 2 * t * a)) * ‖x‖ ^ 2
    all_goals field_simp; ring
lemma ga_conv (hs : 0 < s) (h : 0 < t) : MeasurePreserving (fun z : Space × Space => z.1+z.2) ((ga s).prod (ga t)) (ga (s+t)) := by
  refine ⟨by fun_prop, ?_⟩
  --> ⊢ Measure.map (fun z => z.1 + z.2) ((ga s).prod (ga t)) = ga (s + t)
  change (ga s).conv (ga t) = _
  --> ⊢ ga s ∗ ga t = ga (s + t)
  simp only [ga, hs, h, add_pos hs h, if_true]
  --> ⊢ ((volume.withDensity fun z => ENNReal.ofReal (gd s z)) ∗ volume.withDensity fun z => ENNReal.ofReal (gd t z)) = volume.withDensity fun z => ENNReal.ofReal (gd (s + t) z)
  rw [conv_withDensity_eq_lconvolution (by fun_prop) (by fun_prop)]
  --> ⊢ volume.withDensity ((fun z => ENNReal.ofReal (gd s z)) ⋆ₗ fun z => ENNReal.ofReal (gd t z)) = …
  congr 1; ext x
  --> x : Space
  --> ⊢ ((fun z => ENNReal.ofReal (gd s z)) ⋆ₗ fun z => ENNReal.ofReal (gd t z)) x = ENNReal.ofReal (gd (s + t) x)
  have : ∫ y, gd s y*gd t (-y+x) = gd (s+t) x := by
    have := gInt2 (a := 1/(2*s)) (b := 1/(2*t)) (by positivity) (by positivity) 0 x
    --> this : ∫ (y : Space), rexp (-(1 / (2 * s)) * ‖y - 0‖ ^ 2) * rexp (-(1 / (2 * t)) * ‖y - x‖ ^ 2) = √(π / (1 / (2 * s) + 1 / (2 * t))) ^ 3 * rexp (-(1 / (2 * s) * (1 / (2 * t)) / (1 / (2 * s) + 1 / (2 * t))) * ‖0 - x‖ ^ 2)
    simp only [sub_zero, zero_sub, norm_neg] at this
    --> this : ∫ (y : Space), rexp (-(1 / (2 * s)) * ‖y‖ ^ 2) * rexp (-(1 / (2 * t)) * ‖y - x‖ ^ 2) = … * rexp (… * ‖x‖ ^ 2)
    simp only [gd, div_mul_div_comm, neg_add_eq_sub, norm_sub_rev x, integral_div, this]
    --> ⊢ √(π / (1 / (2 * s) + 1 / (2 * t))) ^ 3 * rexp (-(1 * 1 / (2 * s * (2 * t)) / (1 / (2 * s) + 1 / (2 * t))) * ‖x‖ ^ 2) / (√(π * (2 * s)) ^ 3 * √(π * (2 * t)) ^ 3) = rexp (-(1 / (2 * (s + t))) * ‖x‖ ^ 2) / √(π * (2 * (s + t))) ^ 3
    rw [mul_div_right_comm, div_eq_inv_mul (exp _), ← mul_pow, ← div_pow, ← inv_pow, ← sqrt_mul (by positivity), ← sqrt_div (by positivity), ← sqrt_inv]
    --> ⊢ √(π / (1 / (2 * s) + 1 / (2 * t)) / (π * (2 * s) * (π * (2 * t)))) ^ 3 * … = √(π * (2 * (s + t)))⁻¹ ^ 3 * …
    congr 3 <;> field_simp <;> ring
  simp only [lconvolution_def, ← ENNReal.ofReal_mul (gd_nn _ _)]
  --> ⊢ ∫⁻ (y : Space), ENNReal.ofReal (gd s y * gd t (-y + x)) ∂volume = ENNReal.ofReal (gd (s + t) x)
  rw [← this, ofReal_integral_eq_lintegral_ofReal (.of_integral_ne_zero (by rw [this, gd]; positivity)) (.of_forall fun _ => mul_nonneg (gd_nn _ _) (gd_nn _ _))]
def gv (a : ℝ) (y : Space) : Space := exp (-a*‖y‖^2) • y
def pf (t a : ℝ) := 1/((1+2*t*a)*√(1+2*t*a)^3)
lemma ga_gv (h : 0 < t) (ha : 0 ≤ a) (u x : Space) : ∫ z, ⟪u, gv a (x-z)⟫ ∂ga t = pf t a*⟪gv (a/(1+2*t*a)) x, u⟫ := by
  rw [real_inner_comm u]
  --> ⊢ ∫ (z : Space), ⟪u, gv a (x - z)⟫ ∂ga t = pf t a * ⟪u, gv (a / (1 + 2 * t * a)) x⟫
  unfold gv pf
  --> ⊢ ∫ (z : Space), ⟪u, rexp (-a * ‖x - z‖ ^ 2) • (x - z)⟫ ∂ga t = 1 / ((1 + 2 * t * a) * √(1 + 2 * t * a) ^ 3) * ⟪u, rexp (-(a / (1 + 2 * t * a)) * ‖x‖ ^ 2) • x⟫
  refine Eq.trans ?_ ((master h ha ⟪u,x⟫ 0 (-a*‖x‖^2) (-u) ((2*a)•x)).trans ?_)
  --> ⊢ … = ∫ (z : Space), (⟪u, x⟫ + ⟪-u, z⟫ + 0 * ‖z‖ ^ 2) * rexp (-a * ‖z‖ ^ 2 + ⟪(2 * a) • x, z⟫ + -a * ‖x‖ ^ 2) ∂ga t
  · congr 1; ext z; ipx; /-> z : Space  ⊢ rexp (-a * (‖x‖ ^ 2 - 2 * ⟪x, z⟫ + ‖z‖ ^ 2)) * (⟪u, x⟫ - ⟪u, z⟫) = (⟪u, x⟫ + -⟪u, z⟫ + 0 * ‖z‖ ^ 2) * rexp (-a * ‖z‖ ^ 2 + 2 * a * ⟪x, z⟫ + -a * ‖x‖ ^ 2) -/ ring_nf
  --> ⊢ (⟪u, x⟫ + t / (1 + 2 * t * a) * ⟪-u, (2 * a) • x⟫ + 0 * ((t / (1 + 2 * t * a)) ^ 2 * ‖(2 * a) • x‖ ^ 2 + 3 * (t / (1 + 2 * t * a)))) / √(1 + 2 * t * a) ^ 3 * rexp (-a * ‖x‖ ^ 2 + t / (1 + 2 * t * a) * ‖(2 * a) • x‖ ^ 2 / 2) = …
  · ipx; rw [mul_comm (exp _), ← mul_assoc _ _ (exp _)]; congr 1; swap; congr 1
    --> ⊢ -a * ‖x‖ ^ 2 + t / (1 + 2 * t * a) * (2 ^ 2 * a ^ 2 * ‖x‖ ^ 2) / 2 = -(a / (1 + 2 * t * a)) * ‖x‖ ^ 2
    all_goals field_simp; ring
def tri0 (t a b R S U : ℝ) : ℝ :=
  ((1/2-t*a+t*b)*(1+R)+(1/2+t*a-t*b)*(1+S)-(1/2+t*(a+b)+4*t*t*a*b)*(1+U)+3*t*(1+2*t*(a+b)))/(1+2*t*(a+b))^2/√(1+2*t*(a+b))^3 *
    exp (-(a*(1+R)+b*(1+S)+2*t*a*b*(1+U))/(1+2*t*(a+b)))
lemma ga_gv2 (h : 0 < t) (ha : 0 ≤ a) (hb : 0 ≤ b) (x y : Space) : ∫ z, ⟪gv a (x+z), gv b (y+z)⟫ ∂ga t = tri0 t a b (tt x) (tt y) (tt (y-x)) := by
  unfold gv tri0 tt
  rw [norm_sub_rev]
  refine Eq.trans ?_ ((master h (add_nonneg ha hb) ⟪x,y⟫ 1 (-a*‖x‖^2-b*‖y‖^2) (x+y) ((-2*a)•x+(-2*b)•y)).trans ?_)
  --> ⊢ ∫ (z : Space), ⟪rexp (-a * ‖x + z‖ ^ 2) • (x + z), rexp (-b * ‖y + z‖ ^ 2) • (y + z)⟫ ∂ga t = ∫ (z : Space), (⟪x, y⟫ + ⟪x + y, z⟫ + 1 * ‖z‖ ^ 2) * rexp (-(a + b) * ‖z‖ ^ 2 + ⟪(-2 * a) • x + (-2 * b) • y, z⟫ + (-a * ‖x‖ ^ 2 - b * ‖y‖ ^ 2)) ∂ga t
  · congr 1; ext z; rw [real_inner_smul_left, real_inner_smul_right, ← mul_assoc, ← exp_add]; ipx; rw [real_inner_comm z y]; /-> z : Space  ⊢ rexp (-a * (‖x‖ ^ 2 + 2 * ⟪x, z⟫ + ‖z‖ ^ 2) + -b * (‖y‖ ^ 2 + 2 * ⟪z, y⟫ + ‖z‖ ^ 2)) * (⟪x, y⟫ + ⟪z, y⟫ + (⟪x, z⟫ + ‖z‖ ^ 2)) = (⟪x, y⟫ + (⟪x, z⟫ + ⟪z, y⟫) + 1 * ‖z‖ ^ 2) * rexp (-(a + b) * ‖z‖ ^ 2 + (-2 * a * ⟪x, z⟫ + -2 * b * ⟪z, y⟫) + (-a * ‖x‖ ^ 2 - b * ‖y‖ ^ 2)) -/ ring_nf
  · ipx; rw [real_inner_comm x y]; congr 1; swap; congr 1
    --> ⊢ -a * ‖x‖ ^ 2 - b * ‖y‖ ^ 2 + t / (1 + 2 * t * (a + b)) * ((-2) ^ 2 * a ^ 2 * ‖x‖ ^ 2 + 2 * (-2 * b * (-2 * a * ⟪x, y⟫)) + (-2) ^ 2 * b ^ 2 * ‖y‖ ^ 2) / 2 = -(a * (1 + (‖x‖ ^ 2 - 1)) + b * (1 + (‖y‖ ^ 2 - 1)) + 2 * t * a * b * (1 + (‖x‖ ^ 2 - 2 * ⟪x, y⟫ + ‖y‖ ^ 2 - 1))) / (1 + 2 * t * (a + b))
    all_goals field_simp; ring
def tri (t a b R S U : ℝ) := pf t b*(pf t a*tri0 t (a/(1+2*t*a)) (b/(1+2*t*b)) R S U)
def sm (t a p q R : ℝ) := atom (a/(1+4*t*a)) ((p+6*t*q/(1+4*t*a))/√(1+4*t*a)^3) (q/(1+4*t*a)^2/√(1+4*t*a)^3) R

structure Bd {X E : Type} [TopologicalSpace X] [NormedAddCommGroup E] (f : X → E) : Prop where
  c : Continuous f
  b : ∃ C, ∀ x, ‖f x‖ ≤ C
section
variable {X E : Type} [TopologicalSpace X] [NormedAddCommGroup E]
lemma Bd.const (c : E) : Bd fun _ : X => c := ⟨continuous_const, _, fun _ => le_rfl⟩
lemma Bd.add {f g : X → E} : Bd f → Bd g → Bd fun x => f x+g x
  | ⟨a,_,b⟩, ⟨c,_,d⟩ => ⟨a.add c, _, fun x => norm_add_le_of_le (b x) (d x)⟩
lemma Bd.sub {f g : X → E} : Bd f → Bd g → Bd fun x => f x-g x
  | ⟨a,_,b⟩, ⟨c,_,d⟩ => ⟨a.sub c, _, fun x => norm_sub_le_of_le (b x) (d x)⟩
lemma Bd.smul [NormedSpace ℝ E] {f : X → E} (c : ℝ) : Bd f → Bd fun x => c • f x
  | ⟨a,C,b⟩ => ⟨a.const_smul c, ‖c‖*C, fun x => by rw [norm_smul]; gcongr; /-> ⊢ ‖f x‖ ≤ C -/ exact b x⟩
lemma Bd.mul {f : X → ℝ} (c : ℝ) (h : Bd f) : Bd fun x => c * f x := h.smul c
lemma Bd.inn {f g : X → Space} : Bd f → Bd g → Bd fun x => ⟪f x, g x⟫
  | ⟨a,_,b⟩, ⟨c,_,d⟩ => ⟨a.inner c, _, fun x => (norm_inner_le_norm _ _).trans (mul_le_mul (b x) (d x) (norm_nonneg _) ((norm_nonneg _).trans (b x)))⟩
lemma Bd.sum {ι : Type} {S : Finset ι} {f : ι → X → E} (h : ∀ i ∈ S, Bd (f i)) : Bd fun x => ∑ i ∈ S, f i x := by
  rw [← sum_fn]; /-> ⊢ Bd (∑ c ∈ S, f c) -/ exact sum_induction _ Bd (fun _ _ => Bd.add) (Bd.const 0) h
lemma bd_aux (ha : 0 < a) {r : ℝ} (h : 0 ≤ r) : exp (-a*r) ≤ 1 ∧ r*exp (-a*r) ≤ 1/a := by
  refine ⟨exp_le_one_iff.2 (by nlinarith), ?_⟩
  --> ⊢ r * rexp (-a * r) ≤ 1 / a
  rw [neg_mul, exp_neg]; field_simp; /-> ⊢ r * a ≤ rexp (r * a) -/ linarith [add_one_le_exp (r*a)]
lemma Bd.atm (ha : 0 < a) (p q : ℝ) {f : X → Space} (h : Continuous f) : Bd fun x => atom a p q (tt (f x)) := by
  simp only [atom, tt, add_sub_cancel, add_mul, mul_assoc]
  --> ⊢ Bd fun x => p * rexp (-a * ‖f x‖ ^ 2) + q * (‖f x‖ ^ 2 * rexp (-a * ‖f x‖ ^ 2))
  refine .add (.mul _ ⟨by fun_prop, 1, fun x => ?_⟩) (.mul _ ⟨by fun_prop, 1/a, fun x => ?_⟩) <;> rw [norm_of_nonneg (by positivity)]
  --> x : X  ⊢ rexp (-a * ‖f x‖ ^ 2) ≤ 1
  exacts [(bd_aux ha (sq_nonneg _)).1, (bd_aux ha (sq_nonneg _)).2]
lemma Bd.g (ha : 0 < a) {f : X → Space} (h : Continuous f) : Bd fun x => gv a (f x) := by
  unfold gv
  --> ⊢ Bd fun x => rexp (-a * ‖f x‖ ^ 2) • f x
  refine ⟨by fun_prop, 1+1/a, fun x => ?_⟩
  --> x : X  ⊢ ‖rexp (-a * ‖f x‖ ^ 2) • f x‖ ≤ 1 + 1 / a
  have := bd_aux ha (sq_nonneg ‖f x‖)
  --> this : rexp (-a * ‖f x‖ ^ 2) ≤ 1 ∧ ‖f x‖ ^ 2 * rexp (-a * ‖f x‖ ^ 2) ≤ 1 / a
  rw [norm_smul, norm_of_nonneg (by positivity)]
  --> ⊢ rexp (-a * ‖f x‖ ^ 2) * ‖f x‖ ≤ 1 + 1 / a
  have k : ‖f x‖ ≤ 1+‖f x‖^2 := by nlinarith [sq_nonneg (‖f x‖-1/2)]
  linarith [mul_le_mul_of_nonneg_left k (exp_pos (-a*‖f x‖^2)).le]
lemma Bd.int [MeasurableSpace X] [OpensMeasurableSpace X] {f : X → ℝ} {μ : Measure X} [IsFiniteMeasure μ] : Bd f → Integrable f μ
  | ⟨a,C,b⟩ => .of_bound a.aestronglyMeasurable C (.of_forall b)
lemma Bd.int2 [MeasurableSpace X] [OpensMeasurableSpace X] {f g : X → Space} {μ : Measure X} (I : Integrable g μ) : Bd f → Integrable (fun x => ⟪g x, f x⟫) μ
  | ⟨a,C,b⟩ => (I.norm.mul_const C).mono' (I.1.inner a.aestronglyMeasurable) (.of_forall fun x => (norm_inner_le_norm _ _).trans (by gcongr; exact b x))
end
abbrev gN (N : ℕ) (t : ℝ) : Measure (Fin N → Space) := .pi fun _ => ga t
variable {N : ℕ} {i j k : Fin N}
lemma mp1 (i : Fin N) : MeasurePreserving (fun z => z i) (gN N t) (ga t) := measurePreserving_eval (fun _ => ga t) i
lemma indp : ProbabilityTheory.iIndepFun (fun i z => z i) (gN N t) := ProbabilityTheory.iIndepFun_pi (X := fun _ => id) fun _ => aemeasurable_id
lemma mp2 (n : i ≠ j) : MeasurePreserving (fun z => (z i, z j)) (gN N t) ((ga t).prod (ga t)) :=
  ⟨by fun_prop, by rw [(ProbabilityTheory.indepFun_iff_map_prod_eq_prod_map_map (mp1 i).aemeasurable (mp1 j).aemeasurable).1 (indp.indepFun n), (mp1 i).map_eq, (mp1 j).map_eq]⟩
lemma mp3 (n : j ≠ i) (n2 : k ≠ i) (n3 : j ≠ k) : MeasurePreserving (fun z => (z i, z j, z k)) (gN N t) ((ga t).prod ((ga t).prod (ga t))) :=
  ⟨by fun_prop, by rw [(ProbabilityTheory.indepFun_iff_map_prod_eq_prod_map_map (mp1 i).aemeasurable (mp2 n3).aemeasurable).1 (indp.indepFun_prodMk (by fun_prop) j k i n n2).symm, (mp1 i).map_eq, (mp2 n3).map_eq]⟩
lemma mpI {X Y Z : Type} [MeasurableSpace X] [MeasurableSpace Y] [MeasurableSpace Z] {μ : Measure X} {ν : Measure Y} {κ : Measure Z} [SFinite ν] [SFinite κ] {f} (h : MeasurePreserving f μ (ν.prod κ))
    (F : Y × Z → ℝ) (I : Integrable F (ν.prod κ)) : ∫ x, F (f x) ∂μ = ∫ y, ∫ z, F (y,z) ∂κ ∂ν := by
  rw [← integral_prod _ I, ← h.map_eq, integral_map h.aemeasurable]; rw [h.map_eq]; /-> ⊢ AEStronglyMeasurable F (ν.prod κ) -/ exact I.1
lemma mpJ {X Y Z : Type} [MeasurableSpace X] [MeasurableSpace Y] [MeasurableSpace Z] {μ : Measure X} {ν : Measure Y} {κ : Measure Z} [SFinite ν] [SFinite κ] {f} (h : MeasurePreserving f (ν.prod κ) μ)
    (F : X → ℝ) (I : Integrable F μ) : ∫ x, F x ∂μ = ∫ y, ∫ z, F (f (y,z)) ∂κ ∂ν := by
  rw [← integral_prod (fun p => F (f p)) (h.integrable_comp_of_integrable I), ← h.map_eq, integral_map h.aemeasurable]; rw [h.map_eq]; /-> ⊢ AEStronglyMeasurable F μ -/ exact I.1
lemma E2 (h : 0 < t) (ha : 0 < a) (n : i ≠ j) (p q : ℝ) (x : Space) : ∫ z, atom a p q (tt (x+z i-z j)) ∂gN N t = sm t a p q (tt x) := by
  rw [mpI (mp2 n) (fun z => atom a p q (tt (x+z.1-z.2))) (Bd.atm ha _ _ (by fun_prop)).int]
  --> ⊢ ∫ (y : Space), ∫ (z : Space), atom a p q (tt (x + (y, z).1 - (y, z).2)) ∂ga t ∂ga t = sm t a p q (tt x)
  have := mpJ (ga_conv h h) (fun z => atom a p q (tt (x+z))) (Bd.atm ha _ _ (by fun_prop)).int
  --> this : ∫ (x_1 : Space), atom a p q (tt (x + x_1)) ∂ga (t + t) = ∫ (y : Space), ∫ (z : Space), atom a p q (tt (x + ((y, z).1 + (y, z).2))) ∂ga t ∂ga t
  refine Eq.trans ?_ (this.symm.trans ?_)
  --> ⊢ … = ∫ (y : Space), ∫ (z : Space), atom a p q (tt (x + ((y, z).1 + (y, z).2))) ∂ga t ∂ga t
  · congr 1; ext y; rw [← ga_neg h]; /-> y : Space  ⊢ ∫ (z : Space), atom a p q (tt (x + (y, -z).1 - (y, -z).2)) ∂ga t = … -/ simp [add_assoc]
  --> ⊢ ∫ (x_1 : Space), atom a p q (tt (x + x_1)) ∂ga (t + t) = sm t a p q (tt x)
  · rw [ga_atom (add_pos h h) ha.le, sm]; /-> ⊢ atom (a / (1 + 2 * (t + t) * a)) ((p + 3 * (t + t) * q / (1 + 2 * (t + t) * a)) / √(1 + 2 * (t + t) * a) ^ 3) (q / (1 + 2 * (t + t) * a) ^ 2 / √(1 + 2 * (t + t) * a) ^ 3) (tt x) = atom (a / (1 + 4 * t * a)) ((p + 6 * t * q / (1 + 4 * t * a)) / √(1 + 4 * t * a) ^ 3) (q / (1 + 4 * t * a) ^ 2 / √(1 + 4 * t * a) ^ 3) (tt x) -/ ring_nf
lemma E3 (h : 0 < t) (ha : 0 < a) (hb : 0 < b) (n : j ≠ i) (n2 : k ≠ i) (n3 : j ≠ k) (x y : Space) :
    ∫ z, ⟪gv a (x+z i-z j), gv b (y+z i-z k)⟫ ∂gN N t = tri t a b (tt x) (tt y) (tt (y-x)) := by
  rw [mpI (mp3 n n2 n3) (fun z => ⟪gv a (x+z.1-z.2.1), gv b (y+z.1-z.2.2)⟫) (Bd.inn (.g ha (by fun_prop)) (.g hb (by fun_prop))).int,
    tri, ← ga_gv2 h (by positivity) (by positivity), ← integral_const_mul, ← integral_const_mul]
  --> ⊢ ∫ (y_1 : Space), ∫ (z : Space × Space), ⟪gv a (x + (y_1, z).1 - (y_1, z).2.1), gv b (y + (y_1, z).1 - (y_1, z).2.2)⟫ ∂(ga t).prod (ga t) ∂ga t = ∫ (a_1 : Space), pf t b * (pf t a * ⟪gv (a / (1 + 2 * t * a)) (x + a_1), gv (b / (1 + 2 * t * b)) (y + a_1)⟫) ∂ga t
  congr 1; ext z
  --> z : Space
  --> ⊢ ∫ (z_1 : Space × Space), ⟪gv a (x + (z, z_1).1 - (z, z_1).2.1), gv b (y + (z, z_1).1 - (z, z_1).2.2)⟫ ∂(ga t).prod (ga t) = pf t b * (pf t a * ⟪gv (a / (1 + 2 * t * a)) (x + z), gv (b / (1 + 2 * t * b)) (y + z)⟫)
  rw [integral_prod _ (Bd.inn (.g ha (by fun_prop)) (.g hb (by fun_prop))).int]
  --> ⊢ ∫ (x_1 : Space), ∫ (y_1 : Space), ⟪gv a (x + (z, x_1, y_1).1 - (z, x_1, y_1).2.1), gv b (y + (z, x_1, y_1).1 - (z, x_1, y_1).2.2)⟫ ∂ga t ∂ga t = …
  simp only [ga_gv h hb.le, integral_const_mul, ga_gv h ha.le]
lemma stein (h : 0 < t) (ha : 0 < a) (n : j ≠ i) (x : Space) : ∫ z, ⟪z i, gv a (x+z i-z j)⟫ ∂gN N t = t*∫ z, atom a 3 (-2*a) (tt (x+z i-z j)) ∂gN N t := by
  rw [mpI (mp2 n) (fun z => atom a 3 (-2*a) (tt (x+z.2-z.1))) (Bd.atm ha _ _ (by fun_prop)).int,
    mpI (mp2 n) (fun z => ⟪z.2, gv a (x+z.2-z.1)⟫) (Bd.int2 ((ga_idI h).comp_snd _) (.g ha (by fun_prop))), ← integral_const_mul]
  --> ⊢ ∫ (y : Space), ∫ (z : Space), ⟪(y, z).2, gv a (x + (y, z).2 - (y, z).1)⟫ ∂ga t ∂ga t = ∫ (a_1 : Space), t * ∫ (z : Space), atom a 3 (-2 * a) (tt (x + (a_1, z).2 - (a_1, z).1)) ∂ga t ∂ga t
  congr 1; ext y
  --> y : Space  ⊢ … = t * ∫ (z : Space), atom a 3 (-2 * a) (tt (x + (y, z).2 - (y, z).1)) ∂ga t
  simp only [add_sub_right_comm]
  --> ⊢ ∫ (z : Space), ⟪z, gv a (x - y + z)⟫ ∂ga t = t * ∫ (z : Space), atom a 3 (-2 * a) (tt (x - y + z)) ∂ga t
  generalize x-y = x
  --> ⊢ ∫ (z : Space), ⟪z, gv a (x + z)⟫ ∂ga t = t * ∫ (z : Space), atom a 3 (-2 * a) (tt (x + z)) ∂ga t
  rw [ga_atom h ha.le]
  --> ⊢ … = t * atom (a / (1 + 2 * t * a)) ((3 + 3 * t * (-2 * a) / (1 + 2 * t * a)) / √(1 + 2 * t * a) ^ 3) (-2 * a / (1 + 2 * t * a) ^ 2 / √(1 + 2 * t * a) ^ 3) (tt x)
  simp only [atom, tt, add_sub_cancel, gv]
  --> ⊢ ∫ (z : Space), ⟪z, rexp (-a * ‖x + z‖ ^ 2) • (x + z)⟫ ∂ga t = t * ((… / √(1 + 2 * t * a) ^ 3 + -2 * a / (1 + 2 * t * a) ^ 2 / √(1 + 2 * t * a) ^ 3 * ‖x‖ ^ 2) * rexp (-(a / (1 + 2 * t * a)) * ‖x‖ ^ 2))
  refine Eq.trans ?_ ((master h ha.le 0 1 (-a*‖x‖^2) x ((-2*a)•x)).trans ?_)
  --> ⊢ … = ∫ (z : Space), (0 + ⟪x, z⟫ + 1 * ‖z‖ ^ 2) * rexp (-a * ‖z‖ ^ 2 + ⟪(-2 * a) • x, z⟫ + -a * ‖x‖ ^ 2) ∂ga t
  · congr 1; ext z; ipx; rw [real_inner_comm x]; /-> z : Space  ⊢ rexp (-a * (‖x‖ ^ 2 + 2 * ⟪x, z⟫ + ‖z‖ ^ 2)) * (⟪x, z⟫ + ‖z‖ ^ 2) = (0 + ⟪x, z⟫ + 1 * ‖z‖ ^ 2) * rexp (-a * ‖z‖ ^ 2 + -2 * a * ⟪x, z⟫ + -a * ‖x‖ ^ 2) -/ ring_nf
  --> ⊢ (0 + t / (1 + 2 * t * a) * ⟪x, (-2 * a) • x⟫ + 1 * ((t / (1 + 2 * t * a)) ^ 2 * ‖(-2 * a) • x‖ ^ 2 + 3 * (t / (1 + 2 * t * a)))) / √(1 + 2 * t * a) ^ 3 * rexp (-a * ‖x‖ ^ 2 + t / (1 + 2 * t * a) * ‖(-2 * a) • x‖ ^ 2 / 2) = …
  · ipx; rw [← mul_assoc _ _ (exp _)]; congr 1; swap; congr 1
    --> ⊢ -a * ‖x‖ ^ 2 + t / (1 + 2 * t * a) * ((-2) ^ 2 * a ^ 2 * ‖x‖ ^ 2) / 2 = -(a / (1 + 2 * t * a)) * ‖x‖ ^ 2
    all_goals field_simp; ring
lemma gN_conv (hs : 0 < s) (h : 0 < t) : MeasurePreserving (fun z => z.1+z.2) ((gN N s).prod (gN N t)) (gN N (s+t)) :=
  (measurePreserving_pi _ _ fun _ : Fin N => ga_conv hs h).comp (measurePreserving_arrowProdEquivProdArrow Space Space (Fin N) (fun _ => ga s) (fun _ => ga t)).symm
end
end
end PartGau

section PartHeat
open MeasureTheory Finset Real Filter
open scoped RealInnerProductSpace
noncomputable section
section
variable {N : ℕ} {s t : ℝ} {G J : (Fin N → Space) → ℝ}
def Nice (G : (Fin N → Space) → ℝ) := Measurable G ∧ ∃ C, ∀ x z, ‖G (x+z) - G x‖ ≤ C*(1+‖z‖)
def PP (t : ℝ) (G : (Fin N → Space) → ℝ) (x : Fin N → Space) := ∫ z, G (x+z) ∂gN N t
lemma Nice.int (h : 0 < t) (n : Nice G) (x) : Integrable (fun z => G (x+z)) (gN N t) := by
  obtain ⟨m,C,b⟩ := n
  --> m : Measurable G;  C : ℝ;  b : ∀ (x z : Fin N → Space), ‖G (x + z) - G x‖ ≤ C * (1 + ‖z‖)
  have : Integrable (fun z => z) (gN N t) := .of_eval fun i => (mp1 i).integrable_comp_of_integrable (ga_idI h)
  refine ((((integrable_const 1).add this.norm).const_mul C).add (integrable_const ‖G x‖)).mono' (Measurable.aestronglyMeasurable (by fun_prop)) (.of_forall fun z => ?_)
  --> z : Fin N → Space
  --> ⊢ ‖G (x + z)‖ ≤ ((fun x => C * ((fun x => 1) + fun a => ‖a‖) x) + fun x_1 => ‖G x‖) z
  simp only [Pi.add_apply]; /-> ⊢ ‖G (x + z)‖ ≤ C * (1 + ‖z‖) + ‖G x‖ -/ linarith [b x z, norm_sub_norm_le (G (x+z)) (G x)]
lemma Nice.P (h : 0 < t) (n : Nice G) : Nice (PP t G) := by
  have ⟨m,C,b⟩ := n
  --> m : Measurable G;  C : ℝ;  b : ∀ (x z : Fin N → Space), ‖G (x + z) - G x‖ ≤ C * (1 + ‖z‖)
  refine ⟨(m.comp measurable_add).stronglyMeasurable.integral_prod_right'.measurable, C, fun x z => ?_⟩
  --> x z : Fin N → Space  ⊢ ‖PP t G (x + z) - PP t G x‖ ≤ C * (1 + ‖z‖)
  rw [PP, PP, ← integral_sub (n.int h _) (n.int h _)]
  --> ⊢ ‖∫ (a : Fin N → Space), G (x + z + a) - G (x + a) ∂gN N t‖ ≤ C * (1 + ‖z‖)
  simpa [add_right_comm] using norm_integral_le_of_norm_le_const (μ := gN N t) (.of_forall fun y => b (x+y) z)
lemma Nice.add : Nice G → Bd J → Nice fun x => G x+J x
  | ⟨m,C,b⟩, ⟨c,D,d⟩ => ⟨by fun_prop, C+2*D, fun x z => by
    --> ⊢ ‖(fun x => G x + J x) (x + z) - (fun x => G x + J x) x‖ ≤ (C + 2 * D) * (1 + ‖z‖)
    rw [add_sub_add_comm]
    --> ⊢ ‖G (x + z) - G x + (J (x + z) - J x)‖ ≤ (C + 2 * D) * (1 + ‖z‖)
    linarith [norm_add_le_of_le (b x z) (norm_sub_le_of_le (d (x+z)) (d x)), mul_nonneg ((norm_nonneg _).trans (d x)) (norm_nonneg z)]⟩
lemma Bd.sh {E : Type} [NormedAddCommGroup E] {J : (Fin N → Space) → E} (x) : Bd J → Bd fun z => J (x+z)
  | ⟨c,D,d⟩ => ⟨by fun_prop, D, fun _ => d _⟩
lemma PP_add (h : 0 < t) (n : Nice G) (b : Bd J) (x) : PP t (fun x => G x+s*J x) x = PP t G x+s*PP t J x := by
  rw [PP, integral_add (n.int h x) ((b.sh x).mul s).int, integral_const_mul]; /-> ⊢ ∫ (a : Fin N → Space), G (x + a) ∂gN N t + s * ∫ (a : Fin N → Space), J (x + a) ∂gN N t = PP t G x + s * PP t J x -/ rfl
def ZZ (G : (Fin N → Space) → ℝ) := ∫⁻ x, ENNReal.ofReal (exp (G x))
lemma jensen {X : Type} [MeasurableSpace X] {μ : Measure X} [IsProbabilityMeasure μ] {f : X → ℝ} (I : Integrable f μ) :
    ENNReal.ofReal (exp (∫ x, f x ∂μ)) ≤ ∫⁻ x, .ofReal (exp (f x)) ∂μ := by
  by_cases h : ∫⁻ x, .ofReal (exp (f x)) ∂μ = ⊤
  --> h : ∫⁻ (x : X), ENNReal.ofReal (rexp (f x)) ∂μ = ⊤
  · simp [h]
  --> h : ¬∫⁻ (x : X), ENNReal.ofReal (rexp (f x)) ∂μ = ⊤
  have p : 0 ≤ᵐ[μ] fun x => exp (f x) := .of_forall fun _ => (exp_pos _).le
  have I2 := (lintegral_ofReal_ne_top_iff_integrable (continuous_exp.comp_aestronglyMeasurable I.1) p).1 h
  --> I2 : Integrable (fun x => rexp (f x)) μ
  rw [← ofReal_integral_eq_lintegral_ofReal I2 p]
  --> ⊢ ENNReal.ofReal (rexp (∫ (x : X), f x ∂μ)) ≤ ENNReal.ofReal (∫ (x : X), rexp (f x) ∂μ)
  exact ENNReal.ofReal_le_ofReal (convexOn_exp.map_integral_le continuous_exp.continuousOn isClosed_univ (by simp) I I2)
def Good (J : (Fin N → Space) → ℝ) := Bd J ∧ ∀ t, 0 < t → ∀ G, Nice G → ZZ (PP t fun x => G x+t*J x) ≤ ZZ G
lemma good (W : Fin N → (Fin N → Space) → Space) (D : Fin N → (Fin N → Space) → ℝ) (bW : ∀ i, Bd (W i)) (bD : ∀ i, Bd (D i))
    (st : ∀ t, 0 < t → ∀ x i, ∫ z, ⟪z i, W i (x+z)⟫ ∂gN N t = t*∫ z, D i (x+z) ∂gN N t) : Good fun x => ∑ i, (D i x-1/2*⟪W i x,W i x⟫) := by
  have b1 i := ((bW i).inn (bW i)).mul (1/2)
  --> b1 : ∀ (i : Fin N), Bd fun x => 1 / 2 * ⟪W i x, W i x⟫
  have b2 i (_ : i ∈ univ) := (bD i).sub (b1 i)
  --> b2 : ∀ i ∈ univ, Bd fun x => D i x - 1 / 2 * ⟪W i x, W i x⟫
  refine ⟨.sum b2, fun t h G n => ?_⟩
  --> t : ℝ;  h : 0 < t;  G : (Fin N → Space) → ℝ;  n : Nice G
  --> ⊢ ZZ (PP t fun x => G x + t * (fun x => ∑ i, (D i x - 1 / 2 * ⟪W i x, W i x⟫)) x) ≤ ZZ G
  let K (y z : Fin N → Space) := ∑ i, (⟪z i,W i y⟫-t*(1/2*⟪W i y,W i y⟫))
  have h1 x : ENNReal.ofReal (exp (PP t (fun x => G x+t*∑ i, (D i x-1/2*⟪W i x,W i x⟫)) x)) ≤ ∫⁻ z, .ofReal (exp (G (x+z)+K (x+z) z)) ∂gN N t := by
    have I0 i : Integrable (fun z => ⟪z i,W i (x+z)⟫) (gN N t) := ((bW i).sh x).int2 ((mp1 i).integrable_comp_of_integrable (ga_idI h))
    have I1 i (_ : i ∈ univ) := (I0 i).sub' (((b1 i).sh x).mul t).int
    --> I1 : ∀ i ∈ univ, Integrable (fun a => ⟪a i, W i (x + a)⟫ - t * (1 / 2 * ⟪W i (x + a), W i (x + a)⟫)) (gN N t)
    have I2 := integrable_finset_sum _ I1
    --> I2 : Integrable (fun a => ∑ i, (⟪a i, W i (x + a)⟫ - t * (1 / 2 * ⟪W i (x + a), W i (x + a)⟫))) (gN N t)
    refine le_trans (le_of_eq ?_) (jensen ((n.int h x).add I2))
    --> ⊢ … = ENNReal.ofReal (rexp (∫ (x_1 : Fin N → Space), G (x + x_1) + K (x + x_1) x_1 ∂gN N t))
    rw [PP_add h n (.sum b2), integral_add (n.int h x) I2, integral_finset_sum _ I1, PP, PP, integral_finset_sum _ fun i k => ((b2 i k).sh x).int, mul_sum]
    --> ⊢ ENNReal.ofReal (rexp (∫ (z : Fin N → Space), G (x + z) ∂gN N t + ∑ i, t * ∫ (a : Fin N → Space), D i (x + a) - 1 / 2 * ⟪W i (x + a), W i (x + a)⟫ ∂gN N t)) = ENNReal.ofReal (rexp (∫ (a : Fin N → Space), G (x + a) ∂gN N t + ∑ i, ∫ (a : Fin N → Space), ⟪a i, W i (x + a)⟫ - t * (1 / 2 * ⟪W i (x + a), W i (x + a)⟫) ∂gN N t))
    congr 4; ext i
    --> i : Fin N
    --> ⊢ t * ∫ (a : Fin N → Space), D i (x + a) - 1 / 2 * ⟪W i (x + a), W i (x + a)⟫ ∂gN N t = ∫ (a : Fin N → Space), ⟪a i, W i (x + a)⟫ - t * (1 / 2 * ⟪W i (x + a), W i (x + a)⟫) ∂gN N t
    rw [integral_sub (I0 i) (((b1 i).sh x).mul t).int, integral_sub ((bD i).sh x).int ((b1 i).sh x).int, st t h, integral_const_mul t, mul_sub]
  have m := n.1
  --> m : Measurable G
  have c i := (bW i).c.measurable
  --> c : ∀ (i : Fin N), Measurable (W i)
  refine (lintegral_mono h1).trans (le_of_eq ?_)
  --> ⊢ ∫⁻ (a : Fin N → Space), ∫⁻ (z : Fin N → Space), ENNReal.ofReal (rexp (G (a + z) + K (a + z) z)) ∂gN N t = ZZ G
  rw [lintegral_lintegral_swap (Measurable.aemeasurable (by fun_prop))]
  --> ⊢ ∫⁻ (y : Fin N → Space), ∫⁻ (x : Fin N → Space), ENNReal.ofReal (rexp (G (x + y) + K (x + y) y)) ∂gN N t = ZZ G
  rw [lintegral_congr fun z => lintegral_add_right_eq_self (fun y => .ofReal (exp (G y+K y z))) z, lintegral_lintegral_swap (Measurable.aemeasurable (by fun_prop))]
  --> ⊢ ∫⁻ (y : Fin N → Space), ∫⁻ (x : Fin N → Space), ENNReal.ofReal (rexp (G y + K y x)) ∂gN N t ∂volume = ZZ G
  refine lintegral_congr fun y => ?_
  --> y : Fin N → Space
  --> ⊢ ∫⁻ (x : Fin N → Space), ENNReal.ofReal (rexp (G y + K y x)) ∂gN N t = ENNReal.ofReal (rexp (G y))
  have : ∫ z, exp (G y+K y z) ∂gN N t = exp (G y) := by
    simp only [exp_add, integral_const_mul, K, exp_sum]
    --> ⊢ rexp (G y) * ∫ (a : Fin N → Space), ∏ x, rexp (⟪a x, W x y⟫ - t * (1 / 2 * ⟪W x y, W x y⟫)) ∂gN N t = rexp (G y)
    rw [integral_fintype_prod_eq_prod fun i z => exp (⟪z,W i y⟫-t*(1/2*⟪W i y,W i y⟫)), prod_eq_one, mul_one]
    --> ⊢ ∀ x ∈ univ, ∫ (x_1 : Space), rexp (⟪x_1, W x y⟫ - t * (1 / 2 * ⟪W x y, W x y⟫)) ∂ga t = 1
    intro i _
    --> i : Fin N;  a✝ : i ∈ univ
    --> ⊢ ∫ (x : Space), rexp (⟪x, W i y⟫ - t * (1 / 2 * ⟪W i y, W i y⟫)) ∂ga t = 1
    refine Eq.trans ?_ (ga_mgf h (W i y)); congr 1; ext z; rw [real_inner_comm z]; ipx; /-> z : Space  ⊢ rexp (⟪z, W i y⟫ - t * (1 / 2 * ‖W i y‖ ^ 2)) = rexp (⟪z, W i y⟫ - t * ‖W i y‖ ^ 2 / 2) -/ ring_nf
  rw [← this, ofReal_integral_eq_lintegral_ofReal (.of_integral_ne_zero (by simp [this])) (.of_forall fun _ => (exp_pos _).le)]
lemma chain (T : ℕ → ℝ) (T0 : T 0 = 0) (J : ℕ → (Fin N → Space) → ℝ) (K : ℕ) (K1 : 1 ≤ K)
    (h : ∀ k < K, 0 ≤ T k ∧ T k < T (k+1) ∧ Good (J k)) (n : Nice G) :
    ZZ (fun x => PP (T K) G x + ∑ k ∈ range K, (T (k+1)-T k)*PP (T (k+1)) (J k) x) ≤ ZZ G := by
  induction K, K1 using Nat.le_induction generalizing G with
  | base =>
    --> h : ∀ k < 1, 0 ≤ T k ∧ T k < T (k + 1) ∧ Good (J k)
    --> ⊢ (ZZ fun x => PP (T 1) G x + ∑ k ∈ range 1, (T (k + 1) - T k) * PP (T (k + 1)) (J k) x) ≤ ZZ G
    have := h 0 (by simp)
    --> this : 0 ≤ T 0 ∧ T 0 < T (0 + 1) ∧ Good (J 0)
    simpa [T0, ← PP_add (T0 ▸ this.2.1) n this.2.2.1] using this.2.2.2 _ (T0 ▸ this.2.1) G n
  | succ K K1 ih =>
    --> ih : ∀ {G : (Fin N → Space) → ℝ}, (∀ k < K, 0 ≤ T k ∧ T k < T (k + 1) ∧ Good (J k)) → Nice G → (ZZ fun x => PP (T K) G x + ∑ k ∈ range K, (T (k + 1) - T k) * PP (T (k + 1)) (J k) x) ≤ ZZ G
    --> h : ∀ k < K + 1, 0 ≤ T k ∧ T k < T (k + 1) ∧ Good (J k)
    --> ⊢ (ZZ fun x => PP (T (K + 1)) G x + ∑ k ∈ range (K + 1), (T (k + 1) - T k) * PP (T (k + 1)) (J k) x) ≤ ZZ G
    obtain ⟨_,b,c,d⟩ := h K (by simp)
    --> left✝ : 0 ≤ T K;  b : T K < T (K + 1);  c : Bd (J K)
    --> d : ∀ (t : ℝ), 0 < t → ∀ (G : (Fin N → Space) → ℝ), Nice G → ZZ (PP t fun x => G x + t * J K x) ≤ ZZ G
    have p : 0 < T K := by have := h (K-1) (by omega); rw [Nat.sub_add_cancel K1] at this; /-> this : 0 ≤ T (K - 1) ∧ T (K - 1) < T K ∧ Good (J (K - 1)) -/ linarith [this.1, this.2.1]
    have q := sub_pos.2 b
    --> q : 0 < T (K + 1) - T K
    have n2 := n.add (c.mul (T (K+1)-T K))
    --> n2 : Nice fun x => G x + (T (K + 1) - T K) * J K x
    refine le_trans (le_of_eq ?_) ((ih (fun k _ => h k (by omega)) (n2.P q)).trans (d _ q G n))
    --> ⊢ … = ZZ fun x => PP (T K) (PP (T (K + 1) - T K) fun x => G x + (T (K + 1) - T K) * J K x) x + ∑ k ∈ range K, (T (k + 1) - T k) * PP (T (k + 1)) (J k) x
    congr 1; ext x
    --> x : Fin N → Space
    --> ⊢ PP (T (K + 1)) G x + ∑ k ∈ range (K + 1), (T (k + 1) - T k) * PP (T (k + 1)) (J k) x = PP (T K) (PP (T (K + 1) - T K) fun x => G x + (T (K + 1) - T K) * J K x) x + ∑ k ∈ range K, (T (k + 1) - T k) * PP (T (k + 1)) (J k) x
    rw [sum_range_succ_comm, ← add_assoc, ← PP_add (p.trans b) n c]
    --> ⊢ PP (T (K + 1)) (fun x => G x + (T (K + 1) - T K) * J K x) x + ∑ x_1 ∈ range K, (T (x_1 + 1) - T x_1) * PP (T (x_1 + 1)) (J x_1) x = …
    congr 1
    --> ⊢ PP (T (K + 1)) (fun x => G x + (T (K + 1) - T K) * J K x) x = PP (T K) (PP (T (K + 1) - T K) fun x => G x + (T (K + 1) - T K) * J K x) x
    simpa only [add_sub_cancel, PP, add_assoc] using mpJ (gN_conv p q) _ (n2.int (add_pos p q) x)

def pr1 (n : ℕ) (c a : ℕ → ℝ) (t R : ℝ) := ∑ m ∈ range n, c m*sm t (a m) 3 (-2*a m) R - 1/2*∑ m ∈ range n, ∑ l ∈ range n, c m*c l*sm t (a m+a l) 0 1 R
def tr1 (n : ℕ) (c a : ℕ → ℝ) (t R S U : ℝ) := ∑ m ∈ range n, ∑ l ∈ range n, c m*c l*tri t (a m) (a l) R S U
def S2 (x : Fin N → Space) (g : ℝ → ℝ) := ∑ i, ∑ j ∈ univ.erase i, g (tt (x i - x j))
def S3 (x : Fin N → Space) (g : ℝ → ℝ → ℝ → ℝ) := ∑ i, ∑ j ∈ univ.erase i, ∑ k ∈ (univ.erase i).erase j, g (tt (x i - x j)) (tt (x i - x k)) (tt (x j - x k))
def HI (t : ℝ) (f : (Fin N → Space) → ℝ) (v : ℝ) := Integrable f (gN N t) ∧ ∫ z, f z ∂gN N t = v
lemma HI.sum {ι : Type} {S : Finset ι} {f : ι → (Fin N → Space) → ℝ} {v : ι → ℝ} (h : ∀ i ∈ S, HI t (f i) (v i)) : HI t (fun z => ∑ i ∈ S, f i z) (∑ i ∈ S, v i) :=
  ⟨integrable_finset_sum _ fun i k => (h i k).1, (integral_finset_sum _ fun i k => (h i k).1).trans (sum_congr rfl fun i k => (h i k).2)⟩
lemma HI.mul {v c} (h : HI t G v) : HI t (fun z => c*G z) (c*v) := ⟨h.1.const_mul c, by rw [integral_const_mul, h.2]⟩
lemma HI.add {v w} (h : HI t G v) (k : HI t J w) : HI t (fun z => G z+J z) (v+w) := ⟨h.1.add k.1, by rw [integral_add h.1 k.1, h.2, k.2]⟩
lemma HI.sub {v w} (h : HI t G v) (k : HI t J w) : HI t (fun z => G z-J z) (v-w) := ⟨h.1.sub k.1, by rw [integral_sub h.1 k.1, h.2, k.2]⟩
lemma exJ (N n : ℕ) (c a : ℕ → ℝ) (ha : ∀ m ∈ range n, 0 < a m) : ∃ J : (Fin N → Space) → ℝ, Good J ∧ ∀ t, 0 < t → ∀ x,
    PP t J x = S2 x (pr1 n c a t) - 1/2*S3 x (tr1 n c a t) := by
  refine ⟨_, good (fun i y => ∑ j ∈ univ.erase i, ∑ m ∈ range n, c m • gv (a m) (y i - y j))
    (fun i y => ∑ j ∈ univ.erase i, ∑ m ∈ range n, c m*atom (a m) 3 (-2*a m) (tt (y i - y j)))
    (fun i => .sum fun j _ => .sum fun m h => .smul _ (.g (ha m h) (by fun_prop)))
    (fun i => .sum fun j _ => .sum fun m h => .mul _ (.atm (ha m h) _ _ (by fun_prop))) ?_, ?_⟩
  --> ⊢ ∀ (t : ℝ), 0 < t → ∀ (x : Fin N → Space) (i : Fin N), ∫ (z : Fin N → Space), ⟪z i, ∑ j ∈ univ.erase i, ∑ m ∈ range n, c m • gv (a m) ((x + z) i - (x + z) j)⟫ ∂gN N t = t * ∫ (z : Fin N → Space), ∑ j ∈ univ.erase i, ∑ m ∈ range n, c m * atom (a m) 3 (-2 * a m) (tt ((x + z) i - (x + z) j)) ∂gN N t
  all_goals
    intro t h x
    have e (z : Fin N → Space) i j : (x+z) i-(x+z) j = x i-x j+z i-z j := by simp only [Pi.add_apply]; abel
    have H {a p q y} {i j : Fin N} (ha : 0 < a) (n : j ∈ univ.erase i) : HI t (fun z => atom a p q (tt (y+z i-z j))) (sm t a p q (tt y)) :=
      ⟨(Bd.atm ha _ _ (by fun_prop)).int, E2 h ha (ne_of_mem_erase n).symm _ _ _⟩
    simp only [PP, e]
  --> t : ℝ;  h : 0 < t;  x : Fin N → Space
  --> e : ∀ (z : Fin N → Space) (i j : Fin N), (x + z) i - (x + z) j = x i - x j + z i - z j
  --> H : ∀ {a p q : ℝ} {y : Space} {i j : Fin N}, 0 < a → j ∈ univ.erase i → HI t (fun z => atom a p q (tt (y + z i - z j))) (sm t a p q (tt y))
  --> ⊢ ∀ (i : Fin N), ∫ (z : Fin N → Space), ⟪z i, ∑ x_1 ∈ univ.erase i, ∑ x_2 ∈ range n, c x_2 • gv (a x_2) (x i - x x_1 + z i - z x_1)⟫ ∂gN N t = t * ∫ (z : Fin N → Space), ∑ x_1 ∈ univ.erase i, ∑ x_2 ∈ range n, c x_2 * atom (a x_2) 3 (-2 * a x_2) (tt (x i - x x_1 + z i - z x_1)) ∂gN N t
  · intro i
    --> i : Fin N
    rw [(HI.sum fun j hj => .sum fun m hm => .mul (H (ha m hm) hj)).2]
    --> ⊢ … = t * ∑ i_1 ∈ univ.erase i, ∑ i_2 ∈ range n, c i_2 * sm t (a i_2) 3 (-2 * a i_2) (tt (x i - x i_1))
    simp only [inner_sum, real_inner_smul_right, mul_sum, mul_left_comm t]
    --> ⊢ ∫ (z : Fin N → Space), ∑ x_1 ∈ univ.erase i, ∑ x_2 ∈ range n, c x_2 * ⟪z i, …⟫ ∂gN N t = ∑ x_1 ∈ univ.erase i, ∑ x_2 ∈ range n, c x_2 * (t * sm t (a x_2) 3 (-2 * a x_2) (tt (x i - x x_1)))
    refine (HI.sum fun j hj => .sum fun m hm => .mul ⟨Bd.int2 ((mp1 i).integrable_comp_of_integrable (ga_idI h)) (.g (ha m hm) (by fun_prop)), ?_⟩).2
    --> j : Fin N;  hj : j ∈ univ.erase i;  m : ℕ;  hm : m ∈ range n
    --> ⊢ ∫ (z : Fin N → Space), ⟪((fun z => z) ∘ fun z => z i) z, gv (a m) (x i - x j + z i - z j)⟫ ∂gN N t = t * sm t (a m) 3 (-2 * a m) (tt (x i - x j))
    rw [← (H (ha m hm) hj).2]; /-> ⊢ … = t * ∫ (z : Fin N → Space), (fun z => atom (a m) 3 (-2 * a m) (tt (x i - x j + z i - z j))) z ∂gN N t -/ exact stein h (ha m hm) (ne_of_mem_erase hj) _
  --> t : ℝ;  h : 0 < t;  x : Fin N → Space
  --> e : ∀ (z : Fin N → Space) (i j : Fin N), (x + z) i - (x + z) j = x i - x j + z i - z j
  --> H : ∀ {a p q : ℝ} {y : Space} {i j : Fin N}, 0 < a → j ∈ univ.erase i → HI t (fun z => atom a p q (tt (y + z i - z j))) (sm t a p q (tt y))
  --> ⊢ ∫ (z : Fin N → Space), ∑ x_1, (∑ x_2 ∈ univ.erase x_1, ∑ x_3 ∈ range n, c x_3 * atom (a x_3) 3 (-2 * a x_3) (tt (x x_1 - x x_2 + z x_1 - z x_2)) - 1 / 2 * ⟪∑ x_2 ∈ univ.erase x_1, ∑ x_3 ∈ range n, c x_3 • gv (a x_3) (x x_1 - x x_2 + z x_1 - z x_2), ∑ x_2 ∈ univ.erase x_1, ∑ x_3 ∈ range n, c x_3 • gv (a x_3) (x x_1 - x x_2 + z x_1 - z x_2)⟫) ∂gN N t = S2 x (pr1 n c a t) - 1 / 2 * S3 x (tr1 n c a t)
  rw [S2, S3, mul_sum, ← sum_sub_distrib]
  --> ⊢ … = ∑ x_1, (∑ j ∈ univ.erase x_1, pr1 n c a t (tt (x x_1 - x j)) - 1 / 2 * ∑ j ∈ univ.erase x_1, ∑ k ∈ (univ.erase x_1).erase j, tr1 n c a t (tt (x x_1 - x j)) (tt (x x_1 - x k)) (tt (x j - x k)))
  refine (HI.sum fun i _ => ?_).2
  --> i : Fin N;  x✝ : i ∈ univ  ⊢ (long)
  simp only [pr1, sum_sub_distrib, ← mul_sum, sub_sub, ← mul_add]
  refine .sub (.sum fun j hj => .sum fun m hm => .mul (H (ha m hm) hj)) (.mul ?_)
  --> ⊢ HI t (fun z => ⟪∑ x_1 ∈ univ.erase i, ∑ x_2 ∈ range n, c x_2 • gv (a x_2) (x i - x x_1 + z i - z x_1), ∑ x_1 ∈ univ.erase i, ∑ x_2 ∈ range n, c x_2 • gv (a x_2) (x i - x x_1 + z i - z x_1)⟫) (∑ i_1 ∈ univ.erase i, ∑ m ∈ range n, ∑ l ∈ range n, c m * c l * sm t (a m + a l) 0 1 (tt (x i - x i_1)) + ∑ j ∈ univ.erase i, ∑ k ∈ (univ.erase i).erase j, tr1 n c a t (tt (x i - x j)) (tt (x i - x k)) (tt (x j - x k)))
  rw [← sum_add_distrib]
  --> ⊢ HI t … (∑ x_1 ∈ univ.erase i, (∑ m ∈ range n, ∑ l ∈ range n, c m * c l * sm t (a m + a l) 0 1 (tt (x i - x x_1)) + ∑ k ∈ (univ.erase i).erase x_1, tr1 n c a t (tt (x i - x x_1)) (tt (x i - x k)) (tt (x x_1 - x k))))
  simp only [sum_inner (univ.erase i)]
  --> ⊢ HI t (fun z => ∑ i_1 ∈ univ.erase i, ⟪∑ x_1 ∈ range n, c x_1 • gv (a x_1) (x i - x i_1 + z i - z i_1), …⟫) …
  refine .sum fun j hj => ?_
  --> j : Fin N;  hj : j ∈ univ.erase i
  --> ⊢ HI t (fun z => ⟪∑ x_1 ∈ range n, c x_1 • gv (a x_1) (x i - x j + z i - z j), …⟫) (∑ m ∈ range n, ∑ l ∈ range n, c m * c l * sm t (a m + a l) 0 1 (tt (x i - x j)) + ∑ k ∈ (univ.erase i).erase j, tr1 n c a t (tt (x i - x j)) (tt (x i - x k)) (tt (x j - x k)))
  simp only [inner_sum (univ.erase i)]
  --> ⊢ HI t (fun z => ∑ i_1 ∈ univ.erase i, ⟪…, ∑ x_1 ∈ range n, c x_1 • gv (a x_1) (x i - x i_1 + z i - z i_1)⟫) …
  simp only [← add_sum_erase _ _ hj, sum_inner]
  --> ⊢ HI t (fun z => ∑ i_1 ∈ range n, ⟪c i_1 • gv (a i_1) (x i - x j + z i - z j), …⟫ + ∑ x_1 ∈ (univ.erase i).erase j, ∑ i_1 ∈ range n, ⟪c i_1 • gv (a i_1) (x i - x j + z i - z j), ∑ x_2 ∈ range n, c x_2 • gv (a x_2) (x i - x x_1 + z i - z x_1)⟫) …
  simp only [inner_sum, real_inner_smul_right]
  --> ⊢ HI t (fun z => ∑ x_1 ∈ range n, ∑ x_2 ∈ range n, c x_2 * ⟪…, gv (a x_2) (x i - x j + z i - z j)⟫ + ∑ x_1 ∈ (univ.erase i).erase j, ∑ x_2 ∈ range n, ∑ x_3 ∈ range n, c x_3 * ⟪c x_2 • gv (a x_2) (x i - x j + z i - z j), gv (a x_3) (x i - x x_1 + z i - z x_1)⟫) …
  simp only [real_inner_smul_left]
  --> ⊢ HI t (fun z => ∑ x_1 ∈ range n, ∑ x_2 ∈ range n, c x_2 * (c x_1 * ⟪gv (a x_1) (x i - x j + z i - z j), gv (a x_2) (x i - x j + z i - z j)⟫) + ∑ x_1 ∈ (univ.erase i).erase j, ∑ x_2 ∈ range n, ∑ x_3 ∈ range n, c x_3 * (c x_2 * ⟪gv (a x_2) (x i - x j + z i - z j), …⟫)) …
  refine .add (.sum fun m hm => .sum fun l hl => ?_) (.sum fun k hk => .sum fun m hm => .sum fun l hl => ?_) <;> rw [mul_comm (c m), mul_assoc] <;> refine .mul (.mul ?_)
  --> m : ℕ;  hm : m ∈ range n;  l : ℕ;  hl : l ∈ range n
  --> ⊢ HI t (fun z => ⟪gv (a m) (x i - x j + z i - z j), gv (a l) (x i - x j + z i - z j)⟫) (sm t (a m + a l) 0 1 (tt (x i - x j)))
  · convert H (add_pos (ha m hm) (ha l hl)) hj using 2
    --> ⊢ ⟪gv (a m) (x i - x j + x✝ i - x✝ j), gv (a l) (x i - x j + x✝ i - x✝ j)⟫ = atom (a m + a l) 0 1 (tt (x i - x j + x✝ i - x✝ j))
    simp only [gv, atom, tt, real_inner_smul_left, real_inner_smul_right]
    --> ⊢ rexp (-a l * ‖x i - x j + x✝ i - x✝ j‖ ^ 2) * (rexp (-a m * ‖x i - x j + x✝ i - x✝ j‖ ^ 2) * ⟪x i - x j + x✝ i - x✝ j, x i - x j + x✝ i - x✝ j⟫) = (0 + 1 * (1 + (‖x i - x j + x✝ i - x✝ j‖ ^ 2 - 1))) * rexp (-(a m + a l) * (1 + (‖x i - x j + x✝ i - x✝ j‖ ^ 2 - 1)))
    rw [real_inner_self_eq_norm_sq, ← mul_assoc, ← exp_add]; /-> ⊢ rexp (-a l * ‖x i - x j + x✝ i - x✝ j‖ ^ 2 + -a m * ‖x i - x j + x✝ i - x✝ j‖ ^ 2) * ‖x i - x j + x✝ i - x✝ j‖ ^ 2 = … -/ ring_nf
  --> k : Fin N;  hk : k ∈ (univ.erase i).erase j;  m : ℕ;  hm : m ∈ range n;  l : ℕ;  hl : l ∈ range n
  --> ⊢ HI t (fun z => ⟪gv (a m) (x i - x j + z i - z j), gv (a l) (x i - x k + z i - z k)⟫) (tri t (a m) (a l) (tt (x i - x j)) (tt (x i - x k)) (tt (x j - x k)))
  exact ⟨(Bd.inn (.g (ha m hm) (by fun_prop)) (.g (ha l hl) (by fun_prop))).int, by
    --> ⊢ ∫ (z : Fin N → Space), … z ∂gN N t = tri t (a m) (a l) (tt (x i - x j)) (tt (x i - x k)) (tt (x j - x k))
    rw [E3 h (ha m hm) (ha l hl) (ne_of_mem_erase hj) (ne_of_mem_erase (mem_of_mem_erase hk)) (ne_of_mem_erase hk).symm, sub_sub_sub_cancel_left]⟩

lemma exg (h : 0 < t) : ∀ᶠ L : ℝ in atTop, ∃ g : Space → ℝ, Continuous g ∧ (∃ C, 0 ≤ C ∧ C*∫ z, ‖z‖ ∂ga t ≤ 0.00001 ∧ ∀ x z, ‖g (x+z)-g x‖ ≤ C*‖z‖) ∧
    (∀ x : Space, (∀ k, x k ∈ Set.Icc 0 L) → g x = 0) ∧ Integrable (fun x => exp (g x)) ∧ ∫ x, exp (g x) ≤ exp 0.00001*L^3 := by
  obtain ⟨e,e0,he⟩ := exists_pos_mul_lt (a := (0.00001:ℝ)) (by norm_num) (3*∫ z, ‖z‖ ∂ga t)
  --> e : ℝ;  e0 : 0 < e;  he : (3 * ∫ (z : Space), ‖z‖ ∂ga t) * e < 1e-5
  have I : Integrable fun y : ℝ => exp (-e*|y|) := .of_integral_ne_zero (by
    --> ⊢ ∫ (a : ℝ), rexp (-e * |a|) ≠ 0
    rw [integral_comp_abs (f := fun y => exp (-e*y)), integral_exp_mul_Ioi (by linarith)]; /-> ⊢ 2 * (-rexp (-e * 0) / -e) ≠ 0 -/ simp [e0.ne'])
  filter_upwards [ev_cube (2*∫ y : ℝ, exp (-e*|y|)) (r := exp 0.00001) (by norm_num), eventually_ge_atTop 0] with L hL L0
  --> L : ℝ;  hL : (L + 2 * ∫ (y : ℝ), rexp (-e * |y|)) ^ 3 ≤ rexp 1e-5 * L ^ 3;  L0 : 0 ≤ L
  let u (y : ℝ) := -e*max (max (-y) (y-L)) 0
  have u0 y (h : y ∈ Set.Icc 0 L) : u y = 0 := by simp [u, h.1, h.2]
  have I0 : Integrable ((Set.Icc 0 L).indicator fun _ => (1:ℝ)) := continuous_const.integrableOn_Icc.integrable_indicator measurableSet_Icc
  --> I0 : Integrable ((Set.Icc 0 L).indicator fun x => 1) volume
  have I1 := I.add (I.comp_sub_right L)
  --> I1 : Integrable ((fun y => rexp (-e * |y|)) + fun t => rexp (-e * |t - L|)) volume
  have le y : exp (u y) ≤ (Set.Icc 0 L).indicator (fun _ => 1) y+(exp (-e*|y|)+exp (-e*|y-L|)) := by
    by_cases k : y ∈ Set.Icc 0 L
    --> k : y ∈ Set.Icc 0 L
    · rw [u0 y k, Set.indicator_of_mem k]; simp; /-> ⊢ 0 ≤ rexp (-(e * |y|)) + rexp (-(e * |y - L|)) -/ positivity
    --> k : y ∉ Set.Icc 0 L
    rw [Set.indicator_of_notMem k]
    --> ⊢ rexp (u y) ≤ 0 + (rexp (-e * |y|) + rexp (-e * |y - L|))
    have : max (max (-y) (y-L)) 0 = |y| ∨ max (max (-y) (y-L)) 0 = |y-L| := by clear * - k L0; grind
    rcases this with k|k <;> simp [u, k, exp_nonneg]
  --> le : ∀ (y : ℝ), rexp (u y) ≤ (Set.Icc 0 L).indicator (fun x => 1) y + (rexp (-e * |y|) + rexp (-e * |y - L|))
  have I2 : Integrable fun y => exp (u y) := (I0.add I1).mono' (by fun_prop) (.of_forall fun y => by simpa using le y)
  have h2 := integral_mono I2 (I0.add I1) le
  --> h2 : ∫ (x : ℝ), rexp (u x) ≤ ∫ (x : ℝ), (((Set.Icc 0 L).indicator fun x => 1) + ((fun y => rexp (-e * |y|)) + fun t => rexp (-e * |t - L|))) x
  rw [integral_add' I0 I1, integral_add' I (I.comp_sub_right L), integral_sub_right_eq_self (fun y => exp (-e*|y|)), integral_indicator_const _ measurableSet_Icc, volume_real_Icc_of_le L0, smul_eq_mul] at h2
  --> h2 : ∫ (x : ℝ), rexp (u x) ≤ (L - 0) * 1 + ((∫ (a : ℝ), rexp (-e * |a|)) + ∫ (x : ℝ), rexp (-e * |x|) ∂volume)
  have mp := EuclideanSpace.volume_preserving_symm_measurableEquiv_toLp (Fin 3)
  --> mp : MeasurePreserving (⇑(MeasurableEquiv.toLp 2 (Fin 3 → ℝ)).symm) volume volume
  refine ⟨fun x => ∑ k, u (x k), by fun_prop, ⟨3*e, by positivity, by linarith, fun x z => ?_⟩, fun x h => sum_eq_zero fun k _ => u0 _ (h k), ?_, le_trans ?_ hL⟩
  --> x z : Space  ⊢ ‖(fun x => ∑ k, u (x.ofLp k)) (x + z) - (fun x => ∑ k, u (x.ofLp k)) x‖ ≤ 3 * e * ‖z‖
  · rw [← sum_sub_distrib]
    --> ⊢ ‖∑ x_1, (u ((x + z).ofLp x_1) - u (x.ofLp x_1))‖ ≤ 3 * e * ‖z‖
    refine (norm_sum_le_of_le _ (n := fun _ => e*‖z‖) fun k _ => ?_).trans (by simp [mul_assoc])
    --> k : Fin 3;  x✝ : k ∈ univ  ⊢ ‖u ((x + z).ofLp k) - u (x.ofLp k)‖ ≤ e * ‖z‖
    simp only [u, ← mul_sub, norm_mul, norm_neg, norm_of_nonneg e0.le]
    --> ⊢ e * ‖max (max (-(x + z).ofLp k) ((x + z).ofLp k - L)) 0 - max (max (-x.ofLp k) (x.ofLp k - L)) 0‖ ≤ e * ‖z‖
    gcongr
    --> ⊢ ‖max (max (-(x + z).ofLp k) ((x + z).ofLp k - L)) 0 - max (max (-x.ofLp k) (x.ofLp k - L)) 0‖ ≤ ‖z‖
    refine le_trans ?_ (PiLp.norm_apply_le z k)
    --> ⊢ ‖max (max (-(x + z).ofLp k) ((x + z).ofLp k - L)) 0 - max (max (-x.ofLp k) (x.ofLp k - L)) 0‖ ≤ ‖z.ofLp k‖
    exact (abs_max_sub_max_le_abs _ _ _).trans ((abs_max_sub_max_le_max _ _ _ _).trans (by simp))
  --> ⊢ Integrable (fun x => rexp ((fun x => ∑ k, u (x.ofLp k)) x)) volume
  · simp only [exp_sum]; /-> ⊢ Integrable (fun x => ∏ x_1, rexp (u (x.ofLp x_1))) volume -/ exact mp.integrable_comp_of_integrable (Integrable.fintype_prod fun _ => I2)
  --> ⊢ ∫ (x : Space), rexp ((fun x => ∑ k, u (x.ofLp k)) x) ≤ (L + 2 * ∫ (y : ℝ), rexp (-e * |y|)) ^ 3
  simp only [exp_sum]
  --> ⊢ ∫ (x : Space), ∏ x_1, rexp (u (x.ofLp x_1)) ≤ (L + 2 * ∫ (y : ℝ), rexp (-e * |y|)) ^ 3
  refine (mp.integral_comp' fun x => ∏ k, exp (u (x k))).trans_le ?_
  --> ⊢ ∫ (y : Fin 3 → ℝ), ∏ k, rexp (u (y k)) ∂volume ≤ (L + 2 * ∫ (y : ℝ), rexp (-e * |y|)) ^ 3
  rw [integral_fintype_prod_volume_eq_pow fun y => exp (u y)]
  --> ⊢ (∫ (x : ℝ), rexp (u x)) ^ Fintype.card (Fin 3) ≤ (L + 2 * ∫ (y : ℝ), rexp (-e * |y|)) ^ 3
  exact pow_le_pow_left₀ (by positivity) (by linarith) 3

lemma allowed_closed (N L) : IsClosed (allowed N L) := by
  simp only [allowed, _root_.box, Set.mem_setOf_eq, Set.setOf_and]
  --> ⊢ IsClosed ({x | ∀ (i : Fin N) (k : Fin 3), (x i).ofLp k ∈ Set.Icc 0 L} ∩ {a | ∀ (i j : Fin N), i ≠ j → 1 ≤ ‖a i - a j‖})
  simp only [Set.setOf_forall]
  --> ⊢ IsClosed ((⋂ i, ⋂ i_1, {x | (x i).ofLp i_1 ∈ Set.Icc 0 L}) ∩ ⋂ i, ⋂ i_1, ⋂ (_ : i ≠ i_1), {x | 1 ≤ ‖x i - x i_1‖})
  exact (isClosed_iInter fun i => isClosed_iInter fun k => isClosed_Icc.preimage (by fun_prop)).inter
    (isClosed_iInter fun i => isClosed_iInter fun k => isClosed_iInter fun _ => isClosed_le (by fun_prop) (by fun_prop))

def prAll (K : ℕ) (T : ℕ → ℝ) (n : ℕ → ℕ) (c a : ℕ → ℕ → ℝ) (R : ℝ) := ∑ k ∈ range K, (T (k+1)-T k)*pr1 (n k) (c k) (a k) (T (k+1)) R
def trAll (K : ℕ) (T : ℕ → ℝ) (n : ℕ → ℕ) (c a : ℕ → ℕ → ℝ) (R S U : ℝ) := ∑ k ∈ range K, (T (k+1)-T k)/2*tr1 (n k) (c k) (a k) (T (k+1)) R S U
def ZUp (f : ℝ) := ∀ᶠ L : ℝ in atTop, ∀ N : ℕ, 1.05362*L^3 ≤ N → partitionFunction N L ≤ (L^3*exp (-f))^N
theorem heat {K T n c a} {f : ℝ} (K1 : 1 ≤ K) (T0 : T 0 = 0) (hT : ∀ k < K, 0 ≤ T k ∧ T k < T (k+1)) (ha : ∀ k < K, ∀ m ∈ range (n k), 0 < a k m)
    (H : ∀ᶠ L : ℝ in atTop, ∀ N : ℕ, 1.05362*L^3 ≤ N → ∀ x ∈ allowed N L, N*(f+0.00002) ≤ S2 x (prAll K T n c a) - S3 x (trAll K T n c a)) : ZUp f := by
  have p k h := (hT k h).1.trans_lt (hT k h).2
  --> p : ∀ k < K, 0 < T (k + 1)
  have pK := p (K-1) (by omega)
  --> pK : 0 < T (K - 1 + 1)
  rw [Nat.sub_add_cancel K1] at pK
  --> pK : 0 < T K
  filter_upwards [H, exg pK, eventually_ge_atTop 0] with L H ⟨g,gc,⟨C,C0,C1,C2⟩,g0,gI,gL⟩ L0 N hN
  --> L : ℝ
  --> H : ∀ (N : ℕ), 1.05362 * L ^ 3 ≤ ↑N → ∀ x ∈ allowed N L, ↑N * (f + 2e-5) ≤ S2 x (prAll K T n c a) - S3 x (trAll K T n c a)
  --> g : Space → ℝ;  gc : Continuous g;  C : ℝ;  C0 : 0 ≤ C;  C1 : C * ∫ (z : Space), ‖z‖ ∂ga (T K) ≤ 1e-5
  --> C2 : ∀ (x z : Space), ‖g (x + z) - g x‖ ≤ C * ‖z‖
  --> g0 : ∀ (x : Space), (∀ (k : Fin 3), x.ofLp k ∈ Set.Icc 0 L) → g x = 0
  --> gI : Integrable (fun x => rexp (g x)) volume;  gL : ∫ (x : Space), rexp (g x) ≤ rexp 1e-5 * L ^ 3
  --> L0 : 0 ≤ L;  N : ℕ;  hN : 1.05362 * L ^ 3 ≤ ↑N  ⊢ partitionFunction N L ≤ (L ^ 3 * rexp (-f)) ^ N
  choose! J J1 J2 using fun k h => exJ N (n k) (c k) (a k) (ha k h)
  --> J : ℕ → (Fin N → Space) → ℝ;  J1 : ∀ k < K, Good (J k)
  --> J2 : ∀ k < K, ∀ (t : ℝ), 0 < t → ∀ (x : Fin N → Space), PP t (J k) x = S2 x (pr1 (n k) (c k) (a k) t) - 1 / 2 * S3 x (tr1 (n k) (c k) (a k) t)
  have nG : Nice fun x : Fin N → Space => ∑ i, g (x i) := ⟨by fun_prop, N*C, fun x z => by
    --> x z : Fin N → Space
    --> ⊢ ‖(fun x => ∑ i, g (x i)) (x + z) - (fun x => ∑ i, g (x i)) x‖ ≤ ↑N * C * (1 + ‖z‖)
    rw [← sum_sub_distrib]
    --> ⊢ ‖∑ x_1, (g ((x + z) x_1) - g (x x_1))‖ ≤ ↑N * C * (1 + ‖z‖)
    exact (norm_sum_le_of_le _ (n := fun _ => C*(1+‖z‖)) fun i _ => (C2 (x i) (z i)).trans (by gcongr; linarith [norm_le_pi_norm z i])).trans (by simp [mul_assoc])⟩
  have h1 := chain T T0 J K K1 (fun k h => ⟨(hT k h).1, (hT k h).2, J1 k h⟩) nG
  --> h1 : (ZZ fun x => PP (T K) (fun x => ∑ i, g (x i)) x + ∑ k ∈ range K, (T (k + 1) - T k) * PP (T (k + 1)) (J k) x) ≤ ZZ fun x => ∑ i, g (x i)
  have h2 : ZZ (fun x : Fin N → Space => ∑ i, g (x i)) ≤ .ofReal ((exp 0.00001*L^3)^N) := by
    simp only [ZZ, exp_sum]
    --> ⊢ ∫⁻ (x : Fin N → Space), ENNReal.ofReal (∏ x_1, rexp (g (x x_1))) ≤ ENNReal.ofReal ((rexp 1e-5 * L ^ 3) ^ N)
    rw [← ofReal_integral_eq_lintegral_ofReal (by exact Integrable.fintype_prod fun _ => gI) (.of_forall fun _ => by positivity), integral_fintype_prod_volume_eq_pow fun y => exp (g y), Fintype.card_fin]
    --> ⊢ ENNReal.ofReal ((∫ (x : Space), rexp (g x)) ^ N) ≤ ENNReal.ofReal ((rexp 1e-5 * L ^ 3) ^ N)
    gcongr
  have h3 : ENNReal.ofReal (exp (N*(f+0.00001)))*volume (allowed N L) ≤ .ofReal ((exp 0.00001*L^3)^N) := by
    rw [← setLIntegral_const]
    --> ⊢ ∫⁻ (x : Fin N → Space) in allowed N L, … ≤ …
    refine (setLIntegral_mono' (allowed_closed N L).measurableSet fun x hx => ?_).trans ((setLIntegral_le_lintegral _ _).trans (h1.trans h2))
    --> x : Fin N → Space;  hx : x ∈ allowed N L
    --> ⊢ … ≤ ENNReal.ofReal (rexp ((fun x => PP (T K) (fun x => ∑ i, g (x i)) x + ∑ k ∈ range K, (T (k + 1) - T k) * PP (T (k + 1)) (J k) x) x))
    gcongr
    --> ⊢ ↑N * (f + 1e-5) ≤ … x
    have e : ∑ k ∈ range K, (T (k+1)-T k)*PP (T (k+1)) (J k) x = S2 x (prAll K T n c a) - S3 x (trAll K T n c a) := by
      simp only [S2, S3, prAll, trAll, sum_comm (γ := Fin N) (t := range K), ← mul_sum]
      --> ⊢ … = ∑ x_1 ∈ range K, (T (x_1 + 1) - T x_1) * ∑ i, ∑ i_1 ∈ univ.erase i, pr1 (n x_1) (c x_1) (a x_1) (T (x_1 + 1)) (tt (x i - x i_1)) - ∑ x_1 ∈ range K, (T (x_1 + 1) - T x_1) / 2 * ∑ i, ∑ i_1 ∈ univ.erase i, ∑ i_2 ∈ (univ.erase i).erase i_1, tr1 (n x_1) (c x_1) (a x_1) (T (x_1 + 1)) (tt (x i - x i_1)) (tt (x i - x i_2)) (tt (x i_1 - x i_2))
      rw [← sum_sub_distrib]
      --> ⊢ … = ∑ x_1 ∈ range K, (… - …)
      refine sum_congr rfl fun k h => ?_
      --> k : ℕ;  h : k ∈ range K
      --> ⊢ … = (T (k + 1) - T k) * ∑ i, ∑ i_1 ∈ univ.erase i, pr1 (n k) (c k) (a k) (T (k + 1)) (tt (x i - x i_1)) - (T (k + 1) - T k) / 2 * ∑ i, ∑ i_1 ∈ univ.erase i, ∑ i_2 ∈ (univ.erase i).erase i_1, tr1 (n k) (c k) (a k) (T (k + 1)) (tt (x i - x i_1)) (tt (x i - x i_2)) (tt (x i_1 - x i_2))
      rw [mem_range] at h
      --> h : k < K
      rw [J2 k h _ (p k h), S2, S3]; /-> ⊢ (T (k + 1) - T k) * (∑ i, ∑ j ∈ univ.erase i, pr1 (n k) (c k) (a k) (T (k + 1)) (tt (x i - x j)) - 1 / 2 * ∑ i, ∑ j ∈ univ.erase i, ∑ k_1 ∈ (univ.erase i).erase j, tr1 (n k) (c k) (a k) (T (k + 1)) (tt (x i - x j)) (tt (x i - x k_1)) (tt (x j - x k_1))) = … -/ ring
    have I i : HI (T K) (fun z : Fin N → Space => ‖z i‖) (∫ z, ‖z‖ ∂ga (T K)) := ⟨(mp1 i).integrable_comp_of_integrable (ga_idI pK).norm, integral_comp_eval (by fun_prop)⟩
    have I := HI.sum (S := univ) fun i _ => (I i).mul (c := -C)
    --> I : HI (T K) (fun z => ∑ i, -C * ‖z i‖) (∑ i, -C * ∫ (z : Space), ‖z‖ ∂ga (T K))
    have := integral_mono I.1 (nG.int pK x) fun z => sum_le_sum fun i _ => by
      --> z : Fin N → Space;  i : Fin N;  x✝ : i ∈ univ  ⊢ -C * ‖z i‖ ≤ g ((x + z) i)
      simpa [g0 _ (hx.1 i)] using (abs_le.1 (C2 (x i) (z i))).1
    --> this : ∫ (x : Fin N → Space), ∑ i, -C * ‖x i‖ ∂gN N (T K) ≤ ∫ (x_1 : Fin N → Space), ∑ i, g ((x + x_1) i) ∂gN N (T K)
    rw [I.2, sum_const, card_fin, nsmul_eq_mul] at this
    --> this : ↑N * (-C * ∫ (z : Space), ‖z‖ ∂ga (T K)) ≤ ∫ (x_1 : Fin N → Space), ∑ i, g ((x + x_1) i) ∂gN N (T K)
    beta_reduce at this ⊢
    --> ⊢ ↑N * (f + 1e-5) ≤ …
    rw [e, PP]
    --> ⊢ ↑N * (f + 1e-5) ≤ ∫ (z : Fin N → Space), ∑ i, g ((x + z) i) ∂gN N (T K) + (S2 x (prAll K T n c a) - S3 x (trAll K T n c a))
    linarith [H N hN x hx, mul_le_mul_of_nonneg_left C1 N.cast_nonneg]
  have h4 := ENNReal.toReal_le_of_le_ofReal (by positivity) h3
  --> h4 : (ENNReal.ofReal (rexp (↑N * (f + 1e-5))) * volume (allowed N L)).toReal ≤ (rexp 1e-5 * L ^ 3) ^ N
  rw [ENNReal.toReal_mul, ENNReal.toReal_ofReal (by positivity), ← le_div_iff₀' (by positivity), exp_nat_mul, ← div_pow] at h4
  --> h4 : (volume (allowed N L)).toReal ≤ (rexp 1e-5 * L ^ 3 / rexp (f + 1e-5)) ^ N
  refine h4.trans_eq ?_
  --> ⊢ (rexp 1e-5 * L ^ 3 / rexp (f + 1e-5)) ^ N = (L ^ 3 * rexp (-f)) ^ N
  congr 1; rw [exp_add, exp_neg]; /-> ⊢ rexp 1e-5 * L ^ 3 / (rexp f * rexp 1e-5) = L ^ 3 * (rexp f)⁻¹ -/ field_simp
end
end
end PartHeat

section PartLeg
open MeasureTheory Finset Real Filter
open scoped RealInnerProductSpace
noncomputable section
set_option maxHeartbeats 4000000
set_option maxRecDepth 10000
lemma chs_aux (n k r : ℕ) (h : Nat.beq (Nat.div (n.descFactorial k) k.factorial) r = true) : n.choose k = r :=
  (Nat.choose_eq_descFactorial_div_factorial n k).trans (Nat.eq_of_beq_eq_true h)
simproc_decl chs (Nat.choose _ _) := fun e => do
  let some n := e.appFn!.appArg!.nat? | return .continue
  let some k := e.appArg!.nat? | return .continue
  let r := Lean.mkNatLit (n.descFactorial k / k.factorial)
  return .done { expr := r, proof? := some (Lean.mkApp4 (Lean.mkConst ``chs_aux) e.appFn!.appArg! e.appArg! r Lean.reflBoolTrue) }
def PD (K : Space → Space → ℝ) := ∀ N (S : Finset (Fin N)) (x : Fin N → Space) (h : Fin N → ℝ), 0 ≤ ∑ j ∈ S, ∑ k ∈ S, h j*h k*K (x j) (x k)
lemma PD.add {K L} (a : PD K) (b : PD L) : PD fun x y => K x y+L x y := fun N S x h => by
  --> ⊢ 0 ≤ ∑ j ∈ S, ∑ k ∈ S, h j * h k * (fun x y => K x y + L x y) (x j) (x k)
  simp only [mul_add, sum_add_distrib]; /-> ⊢ 0 ≤ ∑ x_1 ∈ S, ∑ x_2 ∈ S, h x_1 * h x_2 * K (x x_1) (x x_2) + ∑ x_1 ∈ S, ∑ x_2 ∈ S, h x_1 * h x_2 * L (x x_1) (x x_2) -/ exact add_nonneg (a ..) (b ..)
lemma PD.cg {K L} (a : PD K) (h : ∀ x y, K x y = L x y) : PD L := funext₂ h ▸ a
lemma pd1 {c : ℝ} (c0 : 0 ≤ c) (f : Space → ℝ) : PD fun x y => c*(f x*f y) := fun N S x h => by
  --> ⊢ 0 ≤ ∑ j ∈ S, ∑ k ∈ S, h j * h k * (fun x y => c * (f x * f y)) (x j) (x k)
  refine (mul_nonneg c0 (mul_self_nonneg (∑ j ∈ S, h j*f (x j)))).trans_eq ?_
  --> ⊢ c * ((∑ j ∈ S, h j * f (x j)) * ∑ j ∈ S, h j * f (x j)) = …
  simp only [sum_mul, mul_sum]; /-> ⊢ ∑ x_1 ∈ S, ∑ i ∈ S, c * (h i * f (x i) * (h x_1 * f (x x_1))) = ∑ x_1 ∈ S, ∑ x_2 ∈ S, h x_1 * h x_2 * (c * (f (x x_1) * f (x x_2))) -/ exact sum_congr rfl fun _ _ => sum_congr rfl fun _ _ => by ring
def cheb (p n : ℝ) : ℕ → ℝ | 0 => 1 | 1 => p | m+2 => 2*p*cheb p n (m+1)-n*cheb p n m
lemma cheb_eq (z : ℂ) : ∀ m, cheb z.re (z.re^2+z.im^2) m = (z^m).re
  | 0 => by simp [cheb]
  | 1 => by simp [cheb]
  | m+2 => by rw [cheb, cheb_eq z m, cheb_eq z (m+1)]; simp [pow_succ]; ring
lemma ip3 (x y : Space) : ⟪x,y⟫ = x 0*y 0+x 1*y 1+x 2*y 2 := by simp [PiLp.inner_apply, Fin.sum_univ_three, mul_comm]
lemma ns3 (x : Space) : ‖x‖^2 = x 0^2+x 1^2+x 2^2 := by rw [← real_inner_self_eq_norm_sq, ip3]; ring
lemma pdm (m : ℕ) (c : ℝ) (c0 : 0 ≤ c) (f : ℝ → ℝ → ℝ) : PD fun x y => c*(f (x 2) (‖x‖^2)*f (y 2) (‖y‖^2))*cheb (⟪x,y⟫-x 2*y 2) ((‖x‖^2-x 2^2)*(‖y‖^2-y 2^2)) m := by
  refine ((pd1 c0 fun x => f (x 2) (‖x‖^2)*((Complex.mk (x 0) (x 1))^m).re).add (pd1 c0 fun x => f (x 2) (‖x‖^2)*((Complex.mk (x 0) (x 1))^m).im)).cg fun x y => ?_
  --> x y : Space
  --> ⊢ c * (f (x.ofLp 2) (‖x‖ ^ 2) * ({ re := x.ofLp 0, im := x.ofLp 1 } ^ m).re * (f (y.ofLp 2) (‖y‖ ^ 2) * ({ re := y.ofLp 0, im := y.ofLp 1 } ^ m).re)) + c * (f (x.ofLp 2) (‖x‖ ^ 2) * ({ re := x.ofLp 0, im := x.ofLp 1 } ^ m).im * (f (y.ofLp 2) (‖y‖ ^ 2) * ({ re := y.ofLp 0, im := y.ofLp 1 } ^ m).im)) = …
  have : cheb (⟪x,y⟫-x 2*y 2) ((‖x‖^2-x 2^2)*(‖y‖^2-y 2^2)) m = ((Complex.mk (x 0) (x 1)*starRingEnd ℂ (Complex.mk (y 0) (y 1)))^m).re := by
    rw [← cheb_eq, ip3, ns3, ns3]; congr 1 <;> simp <;> ring
  rw [this, mul_pow, ← map_pow, Complex.mul_re, Complex.conj_re, Complex.conj_im]; /-> ⊢ … = … * (({ re := x.ofLp 0, im := x.ofLp 1 } ^ m).re * ({ re := y.ofLp 0, im := y.ofLp 1 } ^ m).re - ({ re := x.ofLp 0, im := x.ofLp 1 } ^ m).im * -({ re := y.ofLp 0, im := y.ofLp 1 } ^ m).im) -/ ring
def zon (l : ℕ) (X n : ℝ) : ℝ := ∑ j ∈ range (l+1), (-1)^j*(l.choose j:ℝ)*((2*l-2*j).choose l:ℝ)*2^l*X^(l-2*j)*n^j
def lco (l i k : ℕ) : ℝ := ∑ j ∈ range (i+1), (-1)^(j+k)*(l.choose j:ℝ)*((2*l-2*j).choose l:ℝ)*4^j*((l-2*j).choose k:ℝ)*((l-2*j-k).choose (i-j):ℝ)
def ZEx (l : ℕ) (R S U : ℝ) := zon l ((R+S-U)/2) (R*S) = ∑ k ∈ range 13, (∑ i ∈ range (l+1-k), lco l i k*(R^i*S^(l-k-i)))*U^k
lemma ch0 (p n : ℝ) : cheb p n 0 = (1)*p^0*n^0 := by rw [cheb]; ring
lemma ch1 (p n : ℝ) : cheb p n 1 = (1)*p^1*n^0 := by rw [cheb]; ring
lemma ch2 (p n : ℝ) : cheb p n 2 = (2)*p^2*n^0+(-1)*p^0*n^1 := by rw [cheb, ch1, ch0]; ring
lemma ch3 (p n : ℝ) : cheb p n 3 = (4)*p^3*n^0+(-3)*p^1*n^1 := by rw [cheb, ch2, ch1]; ring
lemma ch4 (p n : ℝ) : cheb p n 4 = (8)*p^4*n^0+(-8)*p^2*n^1+(1)*p^0*n^2 := by rw [cheb, ch3, ch2]; ring
lemma ch5 (p n : ℝ) : cheb p n 5 = (16)*p^5*n^0+(-20)*p^3*n^1+(5)*p^1*n^2 := by rw [cheb, ch4, ch3]; ring
lemma ch6 (p n : ℝ) : cheb p n 6 = (32)*p^6*n^0+(-48)*p^4*n^1+(18)*p^2*n^2+(-1)*p^0*n^3 := by rw [cheb, ch5, ch4]; ring
lemma ch7 (p n : ℝ) : cheb p n 7 = (64)*p^7*n^0+(-112)*p^5*n^1+(56)*p^3*n^2+(-7)*p^1*n^3 := by rw [cheb, ch6, ch5]; ring
lemma ch8 (p n : ℝ) : cheb p n 8 = (128)*p^8*n^0+(-256)*p^6*n^1+(160)*p^4*n^2+(-32)*p^2*n^3+(1)*p^0*n^4 := by rw [cheb, ch7, ch6]; ring
lemma ch9 (p n : ℝ) : cheb p n 9 = (256)*p^9*n^0+(-576)*p^7*n^1+(432)*p^5*n^2+(-120)*p^3*n^3+(9)*p^1*n^4 := by rw [cheb, ch8, ch7]; ring
lemma ch10 (p n : ℝ) : cheb p n 10 = (512)*p^10*n^0+(-1280)*p^8*n^1+(1120)*p^6*n^2+(-400)*p^4*n^3+(50)*p^2*n^4+(-1)*p^0*n^5 := by rw [cheb, ch9, ch8]; ring
lemma ch11 (p n : ℝ) : cheb p n 11 = (1024)*p^11*n^0+(-2816)*p^9*n^1+(2816)*p^7*n^2+(-1232)*p^5*n^3+(220)*p^3*n^4+(-11)*p^1*n^5 := by rw [cheb, ch10, ch9]; ring
lemma ch12 (p n : ℝ) : cheb p n 12 = (2048)*p^12*n^0+(-6144)*p^10*n^1+(6912)*p^8*n^2+(-3584)*p^6*n^3+(840)*p^4*n^4+(-72)*p^2*n^5+(1)*p^0*n^6 := by rw [cheb, ch11, ch10]; ring
lemma pdz0 : PD fun x y => zon 0 ⟪x,y⟫ (‖x‖^2*‖y‖^2) := PD.cg (pdm 0 (1) (by norm_num) fun z R => (1)*z^0*R^0) fun x y => by
  --> ⊢ 1 * (1 * x.ofLp 2 ^ 0 * (‖x‖ ^ 2) ^ 0 * (1 * y.ofLp 2 ^ 0 * (‖y‖ ^ 2) ^ 0)) * cheb (⟪x, y⟫ - x.ofLp 2 * y.ofLp 2) ((‖x‖ ^ 2 - x.ofLp 2 ^ 2) * (‖y‖ ^ 2 - y.ofLp 2 ^ 2)) 0 = zon 0 ⟪x, y⟫ (‖x‖ ^ 2 * ‖y‖ ^ 2)
  generalize ⟪x,y⟫ = X; generalize ‖x‖^2 = R; generalize ‖y‖^2 = S; generalize x 2 = a; generalize y 2 = b
  --> X R S a b : ℝ
  --> ⊢ 1 * (1 * a ^ 0 * R ^ 0 * (1 * b ^ 0 * S ^ 0)) * cheb (X - a * b) ((R - a ^ 2) * (S - b ^ 2)) 0 = zon 0 X (R * S)
  simp only [zon, sum_range_succ, sum_range_zero, ch0, Nat.reduceMul, Nat.reduceSub, chs]
  --> ⊢ … * (1 * (X - a * b) ^ 0 * ((R - a ^ 2) * (S - b ^ 2)) ^ 0) = 0 + (-1) ^ 0 * ↑1 * ↑1 * 2 ^ 0 * X ^ 0 * (R * S) ^ 0
  ring
lemma pdz1 : PD fun x y => zon 1 ⟪x,y⟫ (‖x‖^2*‖y‖^2) := PD.cg (PD.add (pdm 1 (4) (by norm_num) fun z R => (1)*z^0*R^0) (pdm 0 (4) (by norm_num) fun z R => (1)*z^1*R^0)) fun x y => by
  --> ⊢ 4 * (1 * x.ofLp 2 ^ 0 * (‖x‖ ^ 2) ^ 0 * (1 * y.ofLp 2 ^ 0 * (‖y‖ ^ 2) ^ 0)) * cheb (⟪x, y⟫ - x.ofLp 2 * y.ofLp 2) ((‖x‖ ^ 2 - x.ofLp 2 ^ 2) * (‖y‖ ^ 2 - y.ofLp 2 ^ 2)) 1 + 4 * (1 * x.ofLp 2 ^ 1 * (‖x‖ ^ 2) ^ 0 * (1 * y.ofLp 2 ^ 1 * (‖y‖ ^ 2) ^ 0)) * cheb (⟪x, y⟫ - x.ofLp 2 * y.ofLp 2) ((‖x‖ ^ 2 - x.ofLp 2 ^ 2) * (‖y‖ ^ 2 - y.ofLp 2 ^ 2)) 0 = zon 1 ⟪x, y⟫ (‖x‖ ^ 2 * ‖y‖ ^ 2)
  generalize ⟪x,y⟫ = X; generalize ‖x‖^2 = R; generalize ‖y‖^2 = S; generalize x 2 = a; generalize y 2 = b
  --> X R S a b : ℝ
  --> ⊢ 4 * (1 * a ^ 0 * R ^ 0 * (1 * b ^ 0 * S ^ 0)) * cheb (X - a * b) ((R - a ^ 2) * (S - b ^ 2)) 1 + 4 * (1 * a ^ 1 * R ^ 0 * (1 * b ^ 1 * S ^ 0)) * cheb (X - a * b) ((R - a ^ 2) * (S - b ^ 2)) 0 = zon 1 X (R * S)
  simp only [zon, sum_range_succ, sum_range_zero, ch0, ch1, Nat.reduceMul, Nat.reduceSub, chs]
  --> ⊢ … * (1 * (X - a * b) ^ 1 * ((R - a ^ 2) * (S - b ^ 2)) ^ 0) + … * (1 * (X - a * b) ^ 0 * ((R - a ^ 2) * (S - b ^ 2)) ^ 0) = 0 + (-1) ^ 0 * ↑1 * ↑2 * 2 ^ 1 * X ^ 1 * (R * S) ^ 0 + (-1) ^ 1 * ↑1 * ↑0 * 2 ^ 1 * X ^ 0 * (R * S) ^ 1
  ring
lemma pdz2 : PD fun x y => zon 2 ⟪x,y⟫ (‖x‖^2*‖y‖^2) := PD.cg (PD.add (pdm 2 (12) (by norm_num) fun z R => (1)*z^0*R^0) (PD.add (pdm 1 (48) (by norm_num) fun z R => (1)*z^1*R^0) (pdm 0 (4) (by norm_num) fun z R => (3)*z^2*R^0+(-1)*z^0*R^1))) fun x y => by
  generalize ⟪x,y⟫ = X; generalize ‖x‖^2 = R; generalize ‖y‖^2 = S; generalize x 2 = a; generalize y 2 = b
  --> X R S a b : ℝ
  --> ⊢ 12 * (1 * a ^ 0 * R ^ 0 * (1 * b ^ 0 * S ^ 0)) * cheb (X - a * b) ((R - a ^ 2) * (S - b ^ 2)) 2 + (48 * (1 * a ^ 1 * R ^ 0 * (1 * b ^ 1 * S ^ 0)) * cheb (X - a * b) ((R - a ^ 2) * (S - b ^ 2)) 1 + 4 * ((3 * a ^ 2 * R ^ 0 + -1 * a ^ 0 * R ^ 1) * (3 * b ^ 2 * S ^ 0 + -1 * b ^ 0 * S ^ 1)) * cheb (X - a * b) ((R - a ^ 2) * (S - b ^ 2)) 0) = zon 2 X (R * S)
  simp only [zon, sum_range_succ, sum_range_zero, ch0, ch1, ch2, Nat.reduceMul, Nat.reduceSub, chs]
  --> ⊢ … * (2 * (X - a * b) ^ 2 * ((R - a ^ 2) * (S - b ^ 2)) ^ 0 + -1 * (X - a * b) ^ 0 * ((R - a ^ 2) * (S - b ^ 2)) ^ 1) + (… * (1 * (X - a * b) ^ 1 * ((R - a ^ 2) * (S - b ^ 2)) ^ 0) + … * (1 * (X - a * b) ^ 0 * ((R - a ^ 2) * (S - b ^ 2)) ^ 0)) = 0 + (-1) ^ 0 * ↑1 * ↑6 * 2 ^ 2 * X ^ 2 * (R * S) ^ 0 + (-1) ^ 1 * ↑2 * ↑1 * 2 ^ 2 * X ^ 0 * (R * S) ^ 1 + (-1) ^ 2 * ↑1 * ↑0 * 2 ^ 2 * X ^ 0 * (R * S) ^ 2
  ring
lemma pdz3 : PD fun x y => zon 3 ⟪x,y⟫ (‖x‖^2*‖y‖^2) := PD.cg (PD.add (pdm 3 (40) (by norm_num) fun z R => (1)*z^0*R^0) (PD.add (pdm 2 (240) (by norm_num) fun z R => (1)*z^1*R^0) (PD.add (pdm 1 (24) (by norm_num) fun z R => (5)*z^2*R^0+(-1)*z^0*R^1) (pdm 0 (16) (by norm_num) fun z R => (5)*z^3*R^0+(-3)*z^1*R^1)))) fun x y => by
  generalize ⟪x,y⟫ = X; generalize ‖x‖^2 = R; generalize ‖y‖^2 = S; generalize x 2 = a; generalize y 2 = b
  --> X R S a b : ℝ  ⊢ (long)
  simp only [zon, sum_range_succ, sum_range_zero, ch0, ch1, ch2, ch3, Nat.reduceMul, Nat.reduceSub, chs]
  ring
lemma pdz4 : PD fun x y => zon 4 ⟪x,y⟫ (‖x‖^2*‖y‖^2) := …  -- left out, as it's much like another proof
lemma pdz5 : PD fun x y => zon 5 ⟪x,y⟫ (‖x‖^2*‖y‖^2) := PD.cg (PD.add (pdm 5 (504) (by norm_num) fun z R => (1)*z^0*R^0) (PD.add (pdm 4 (5040) (by norm_num) fun z R => (1)*z^1*R^0) (PD.add (pdm 3 (280) (by norm_num) fun z R => (9)*z^2*R^0+(-1)*z^0*R^1) (PD.add (pdm 2 (6720) (by norm_num) fun z R => (3)*z^3*R^0+(-1)*z^1*R^1) (PD.add (pdm 1 (240) (by norm_num) fun z R => (21)*z^4*R^0+(-14)*z^2*R^1+(1)*z^0*R^2) (pdm 0 (16) (by norm_num) fun z R => (63)*z^5*R^0+(-70)*z^3*R^1+(15)*z^1*R^2)))))) fun x y => by
  generalize ⟪x,y⟫ = X; generalize ‖x‖^2 = R; generalize ‖y‖^2 = S; generalize x 2 = a; generalize y 2 = b
  --> X R S a b : ℝ  ⊢ (long)
  simp only [zon, sum_range_succ, sum_range_zero, ch0, ch1, ch2, ch3, ch4, ch5, Nat.reduceMul, Nat.reduceSub, chs]
  ring
lemma pdz6 : PD fun x y => zon 6 ⟪x,y⟫ (‖x‖^2*‖y‖^2) := …  -- left out, as it's much like another proof
lemma pdz7 : PD fun x y => zon 7 ⟪x,y⟫ (‖x‖^2*‖y‖^2) := …  -- left out, as it's much like another proof
lemma pdz8 : PD fun x y => zon 8 ⟪x,y⟫ (‖x‖^2*‖y‖^2) := …  -- left out, as it's much like another proof
lemma pdz9 : PD fun x y => zon 9 ⟪x,y⟫ (‖x‖^2*‖y‖^2) := …  -- left out, as it's much like another proof
lemma pdz10 : PD fun x y => zon 10 ⟪x,y⟫ (‖x‖^2*‖y‖^2) := …  -- left out, as it's much like another proof
lemma pdz11 : PD fun x y => zon 11 ⟪x,y⟫ (‖x‖^2*‖y‖^2) := …  -- left out, as it's much like another proof
lemma pdz12 : PD fun x y => zon 12 ⟪x,y⟫ (‖x‖^2*‖y‖^2) := …  -- left out, as it's much like another proof
lemma zex0 (R S U : ℝ) : ZEx 0 R S U := by
  simp only [ZEx, zon, lco, Nat.reduceAdd, sum_range_succ, sum_range_zero, Nat.reduceMul, Nat.reduceSub, chs, Nat.cast_zero, mul_zero, zero_mul, add_zero]
  --> ⊢ 0 + (-1) ^ 0 * ↑1 * ↑1 * 2 ^ 0 * ((R + S - U) / 2) ^ 0 * (R * S) ^ 0 = 0 + (0 + (0 + (-1) ^ 0 * ↑1 * ↑1 * 4 ^ 0 * ↑1 * ↑1) * (R ^ 0 * S ^ 0)) * U ^ 0
  ring
lemma zex1 (R S U : ℝ) : ZEx 1 R S U := …  -- left out, as it's much like another proof
lemma zex2 (R S U : ℝ) : ZEx 2 R S U := …  -- left out, as it's much like another proof
lemma zex3 (R S U : ℝ) : ZEx 3 R S U := …  -- left out, as it's much like another proof
lemma zex4 (R S U : ℝ) : ZEx 4 R S U := …  -- left out, as it's much like another proof
lemma zex5 (R S U : ℝ) : ZEx 5 R S U := …  -- left out, as it's much like another proof
lemma zex6 (R S U : ℝ) : ZEx 6 R S U := …  -- left out, as it's much like another proof
lemma zex7 (R S U : ℝ) : ZEx 7 R S U := …  -- left out, as it's much like another proof
lemma zex8 (R S U : ℝ) : ZEx 8 R S U := …  -- left out, as it's much like another proof
lemma zex9 (R S U : ℝ) : ZEx 9 R S U := …  -- left out, as it's much like another proof
lemma zex10 (R S U : ℝ) : ZEx 10 R S U := …  -- left out, as it's much like another proof
lemma zex11 (R S U : ℝ) : ZEx 11 R S U := …  -- left out, as it's much like another proof
lemma zex12 (R S U : ℝ) : ZEx 12 R S U := …  -- left out, as it's much like another proof
lemma pdz {l} (h : l < 13) : PD fun x y => zon l ⟪x,y⟫ (‖x‖^2*‖y‖^2) := by
  interval_cases l
  --> h : 0 < 13  ⊢ PD fun x y => zon 0 ⟪x, y⟫ (‖x‖ ^ 2 * ‖y‖ ^ 2)
  exacts [pdz0,pdz1,pdz2,pdz3,pdz4,pdz5,pdz6,pdz7,pdz8,pdz9,pdz10,pdz11,pdz12]
lemma zex {l} (h : l < 13) : ∀ R S U, ZEx l R S U := by
  interval_cases l
  --> h : 0 < 13  ⊢ ∀ (R S U : ℝ), ZEx 0 R S U
  exacts [zex0,zex1,zex2,zex3,zex4,zex5,zex6,zex7,zex8,zex9,zex10,zex11,zex12]
end
end PartLeg

section PartVir
open MeasureTheory Finset Real Filter
open scoped RealInnerProductSpace Topology
noncomputable section
def qq (t : ℝ) := max (1-1.625*t) 0
def pl (q : ℝ) : ℝ := 0.233*q^2+0.331*q^3+0.208*q^4+0.168*q^5+0.024*q^6+0.036*q^8
def dpl (q : ℝ) : ℝ := 0.466*q+0.993*q^2+0.832*q^3+0.84*q^4+0.144*q^5+0.288*q^7
def om (t : ℝ) := 3.25*(1+t)*dpl (qq t)-3*pl (qq t)
@[simp] lemma pl_z : pl 0 = 0 := by simp [pl]
lemma pl_le {a b} (h : 0 ≤ a) (k : a ≤ b) : pl a ≤ pl b := by unfold pl; /-> ⊢ 0.233 * a ^ 2 + 0.331 * a ^ 3 + 0.208 * a ^ 4 + 0.168 * a ^ 5 + 24e-3 * a ^ 6 + 36e-3 * a ^ 8 ≤ 0.233 * b ^ 2 + 0.331 * b ^ 3 + 0.208 * b ^ 4 + 0.168 * b ^ 5 + 24e-3 * b ^ 6 + 36e-3 * b ^ 8 -/ gcongr
lemma pl_nn {a} (h : 0 ≤ a) : 0 ≤ pl a := by unfold pl; /-> ⊢ 0 ≤ 0.233 * a ^ 2 + 0.331 * a ^ 3 + 0.208 * a ^ 4 + 0.168 * a ^ 5 + 24e-3 * a ^ 6 + 36e-3 * a ^ 8 -/ positivity
lemma qq0 (t) : 0 ≤ qq t := le_max_right _ _
lemma qq1 {t} (h : 0 ≤ t) : pl (qq t) ≤ 1 := (pl_le (qq0 _) (max_le (by linarith) zero_le_one)).trans (by norm_num [pl])
lemma qqz {t} (h : 0.9 ≤ t) : qq t = 0 := max_eq_right (by linarith)
def cc (z w r : ℝ) := pl (qq (z^2+r^2-1))*z+pl (qq (w^2+r^2-1))*w
def Pt0 (z w r : ℝ) := 1 ≤ z+w ∧ z+w ≤ 1.0000001 ∧ 0 ≤ r ∧ 1 ≤ z^2+r^2 ∧ 1 ≤ w^2+r^2
lemma Pt0.pos {z w r} (h : Pt0 z w r) (p : 0 < cc z w r) : 0 < z ∧ (z^2+r^2 < 1.9 ∨ w^2+r^2 < 1.9) := by
  obtain ⟨a,b,c,d,e⟩ := h
  --> a : 1 ≤ z + w;  b : z + w ≤ 1.0000001;  c : 0 ≤ r;  d : 1 ≤ z ^ 2 + r ^ 2;  e : 1 ≤ w ^ 2 + r ^ 2
  unfold cc at p
  --> p : 0 < pl (qq (z ^ 2 + r ^ 2 - 1)) * z + pl (qq (w ^ 2 + r ^ 2 - 1)) * w
  constructor <;> by_contra! n
  --> n : z ≤ 0  ⊢ False
  · rw [qqz (t := w^2+r^2-1) (by nlinarith), pl_z] at p
    --> p : 0 < pl (qq (z ^ 2 + r ^ 2 - 1)) * z + 0 * w
    nlinarith [pl_nn (qq0 (z^2+r^2-1))]
  --> n : 1.9 ≤ z ^ 2 + r ^ 2 ∧ 1.9 ≤ w ^ 2 + r ^ 2  ⊢ False
  · rw [qqz (by linarith), qqz (by linarith)] at p; /-> p : 0 < pl 0 * z + pl 0 * w -/ simp at p
def Arc := ∀ z w r Z W R, Pt0 z w r → Pt0 Z W R → 0.0016 < cc z w r → 0.0016 < cc Z W R →
  (z-Z)^2+r^2+R^2-2*r*R*cos (0.613*cc z w r+0.613*cc Z W R) < 1
lemma Pt0.pos2 {z w r} (h : Pt0 z w r) (p : 0 < cc z w r) : 0 < w :=
  (Pt0.pos (w := z) (r := r) (by unfold Pt0 at *; grind) (by rwa [cc, add_comm])).1
lemma arcs {N} (S : Finset (Fin N)) (a r : Fin N → ℝ) (h0 : ∀ j ∈ S, 0 ≤ r j ∧ r j ≤ 1)
    (h : ∀ j ∈ S, ∀ k ∈ S, j ≠ k → cos (a j-a k) < cos (r j+r k)) : ∑ j ∈ S, r j ≤ π := by
  have : Fact (0 < 2*π) := ⟨by positivity⟩
  have := sum_measureReal_le_measureReal_univ (μ := volume) (s := S) (t := fun j => Metric.closedBall (a j : AddCircle (2*π)) (r j)) (fun _ _ => measurableSet_closedBall)
    (fun j hj k hk n => Metric.closedBall_disjoint_closedBall (by
      --> j : Fin N;  hj : j ∈ ↑S;  k : Fin N;  hk : k ∈ ↑S;  n : j ≠ k  ⊢ r j + r k < dist ↑(a j) ↑(a k)
      by_contra! c
      --> c : dist ↑(a j) ↑(a k) ≤ r j + r k  ⊢ False
      have := cos_le_cos_of_nonneg_of_le_pi dist_nonneg (by linarith [h0 j hj, h0 k hk, pi_gt_three]) c
      --> this : cos (r j + r k) ≤ cos (dist ↑(a j) ↑(a k))
      rw [dist_eq_norm, ← AddCircle.coe_sub, AddCircle.norm_eq, cos_abs, cos_sub_int_mul_two_pi] at this
      --> this : cos (r j + r k) ≤ cos (a j - a k)
      linarith [h j hj k hk n]))
  --> this : ∑ i ∈ S, volume.real (Metric.closedBall (↑(a i)) (r i)) ≤ volume.real Set.univ
  simp only [Measure.real, AddCircle.volume_closedBall, AddCircle.measure_univ] at this
  --> this : ∑ i ∈ S, (ENNReal.ofReal (min (2 * π) (2 * r i))).toReal ≤ (ENNReal.ofReal (2 * π)).toReal
  rw [sum_congr rfl fun j hj => (by rw [min_eq_right (by linarith [h0 j hj, pi_gt_three]), ENNReal.toReal_ofReal (by linarith [h0 j hj])] : (ENNReal.ofReal (min (2*π) (2*r j))).toReal = 2*r j), ENNReal.toReal_ofReal (by positivity), ← mul_sum] at this
  --> this : 2 * ∑ i ∈ S, r i ≤ 2 * π
  linarith
lemma mw_ge (t) : 1-0.2*t ≤ mw t := by unfold mw; /-> ⊢ 1 - 0.2 * t ≤ rexp (-0.2 * t) -/ linarith [add_one_le_exp (-0.2*t)]
lemma contact (A : Arc) {N} {x : Fin N → Space} (h : Apart x) {i k} (n : k ≠ i) (hd : ‖x k-x i‖ ≤ 1.0000001) :
    ∑ j, (pl (qq (tt (x j-x i)))*⟪x j-x i,x k-x i⟫ - pl (qq (tt (x j-x k)))*⟪x j-x k,x k-x i⟫) ≤ 7.229*‖x k-x i‖ := by
  have d1 := h k i n
  --> d1 : 1 ≤ ‖x k - x i‖
  obtain ⟨d,ed⟩ : ∃ d, ‖x k-x i‖ = d := ⟨_,rfl⟩
  rw [ed] at hd d1 ⊢
  --> d1 : 1 ≤ d;  hd : d ≤ 1.0000001  ⊢ … ≤ 7.229 * d
  obtain ⟨R,hR⟩ : ∃ R : Space ≃ₗᵢ[ℝ] Space, R (x k-x i) = EuclideanSpace.single 2 d := ⟨_, Submodule.reflection_sub (by simp [← ed])⟩
  have ex j : ∃ z r a : ℝ, 0 ≤ r ∧ R (x j-x i) = !₂[r*cos a,r*sin a,z] := by
    generalize R (x j-x i) = v
    --> v : Space  ⊢ ∃ z r a, 0 ≤ r ∧ v = !₂[r * cos a, r * sin a, z]
    refine ⟨v 2, ‖Complex.mk (v 0) (v 1)‖, (Complex.mk (v 0) (v 1)).arg, norm_nonneg _, ?_⟩
    --> ⊢ v = !₂[‖{ re := v.ofLp 0, im := v.ofLp 1 }‖ * cos { re := v.ofLp 0, im := v.ofLp 1 }.arg, ‖{ re := v.ofLp 0, im := v.ofLp 1 }‖ * sin { re := v.ofLp 0, im := v.ofLp 1 }.arg, v.ofLp 2]
    ext l; /-> l : Fin 3  ⊢ v.ofLp l = ….ofLp l -/ fin_cases l <;> simp
  choose z r a r0 e using ex
  --> z r a : Fin N → ℝ;  r0 : ∀ (j : Fin N), 0 ≤ r j
  --> e : ∀ (j : Fin N), R (x j - x i) = !₂[r j * cos (a j), r j * sin (a j), z j]
  have e' j : R (x j-x k) = !₂[r j*cos (a j),r j*sin (a j),z j-d] := by
    rw [← sub_sub_sub_cancel_right _ _ (x i), map_sub, hR, e]; ext l; /-> l : Fin 3  ⊢ (!₂[r j * cos (a j), r j * sin (a j), z j] - EuclideanSpace.single 2 d).ofLp l = ….ofLp l -/ fin_cases l <;> simp
  have e1 j : tt (x j-x i) = z j^2+r j^2-1 := by rw [tt, ← R.norm_map, e, ns3]; simp [mul_pow, sin_sq]; /-> ⊢ r j ^ 2 * cos (a j) ^ 2 + r j ^ 2 * (1 - cos (a j) ^ 2) + z j ^ 2 = z j ^ 2 + r j ^ 2 -/ ring
  have e2 j : tt (x j-x k) = (d-z j)^2+r j^2-1 := by rw [tt, ← R.norm_map, e', ns3]; simp [mul_pow, sin_sq]; /-> ⊢ r j ^ 2 * cos (a j) ^ 2 + r j ^ 2 * (1 - cos (a j) ^ 2) + (z j - d) ^ 2 = (d - z j) ^ 2 + r j ^ 2 -/ ring
  have e3 j l : tt (x j-x l) = (z j-z l)^2+r j^2+r l^2-2*r j*r l*cos (a j-a l)-1 := by
    rw [tt, ← R.norm_map, ← sub_sub_sub_cancel_right _ _ (x i), map_sub, e, e, ns3]; simp [sub_sq, mul_pow, sin_sq, cos_sub]; /-> ⊢ r j ^ 2 * cos (a j) ^ 2 - 2 * (r j * cos (a j)) * (r l * cos (a l)) + r l ^ 2 * cos (a l) ^ 2 + (r j ^ 2 * (1 - cos (a j) ^ 2) - 2 * (r j * sin (a j)) * (r l * sin (a l)) + r l ^ 2 * (1 - cos (a l) ^ 2)) + (z j ^ 2 - 2 * z j * z l + z l ^ 2) = z j ^ 2 - 2 * z j * z l + z l ^ 2 + r j ^ 2 + r l ^ 2 - 2 * r j * r l * (cos (a j) * cos (a l) + sin (a j) * sin (a l)) -/ ring
  let c j := cc (z j) (d-z j) (r j)
  have e4 j : pl (qq (tt (x j-x i)))*⟪x j-x i,x k-x i⟫ - pl (qq (tt (x j-x k)))*⟪x j-x k,x k-x i⟫ = d*c j := by
    rw [e1, e2, ← R.inner_map_map, ← R.inner_map_map (x j-x k), hR, e, e', ip3, ip3]; simp [c, cc]; /-> ⊢ pl (qq (z j ^ 2 + r j ^ 2 - 1)) * (z j * d) - pl (qq ((d - z j) ^ 2 + r j ^ 2 - 1)) * ((z j - d) * d) = d * (pl (qq (z j ^ 2 + r j ^ 2 - 1)) * z j + pl (qq ((d - z j) ^ 2 + r j ^ 2 - 1)) * (d - z j)) -/ ring
  let S := (univ.erase i).erase k
  have P j (hj : j ∈ S) : Pt0 (z j) (d-z j) (r j) := by
    simp [S] at hj
    --> hj : ¬j = k ∧ ¬j = i
    refine ⟨?_,?_,?_,?_,?_⟩ <;> linarith [r0 j, h.tt hj.1, h.tt hj.2, e1 j, e2 j]
  have h1 := arcs (S.filter fun j => 0.0016 < c j) a (fun j => 0.613*c j) (fun j hj => by
    --> j : Fin N;  hj : j ∈ {j ∈ S | 16e-4 < c j}  ⊢ 0 ≤ 0.613 * c j ∧ 0.613 * c j ≤ 1
    rw [mem_filter] at hj
    --> hj : j ∈ S ∧ 16e-4 < c j
    have P := P j hj.1
    --> P : Pt0 (z j) (d - z j) (r j)
    have p : 0 < c j := by linarith [hj.2]
    refine ⟨by linarith, ?_⟩
    --> ⊢ 0.613 * c j ≤ 1
    simp only [c, cc]
    --> ⊢ 0.613 * (pl (qq (z j ^ 2 + r j ^ 2 - 1)) * z j + pl (qq ((d - z j) ^ 2 + r j ^ 2 - 1)) * (d - z j)) ≤ 1
    linarith [P.2.1, mul_le_mul_of_nonneg_right (qq1 (sub_nonneg.2 P.2.2.2.1)) (P.pos p).1.le, mul_le_mul_of_nonneg_right (qq1 (sub_nonneg.2 P.2.2.2.2)) (P.pos2 p).le])
    (fun j hj l hl n => by
      --> j : Fin N;  hj : j ∈ {j ∈ S | 16e-4 < c j};  l : Fin N;  hl : l ∈ {j ∈ S | 16e-4 < c j};  n : j ≠ l
      --> ⊢ cos (a j - a l) < cos (0.613 * c j + 0.613 * c l)
      rw [mem_filter] at hj hl
      --> hj : j ∈ S ∧ 16e-4 < c j;  hl : l ∈ S ∧ 16e-4 < c l
      have := A _ _ _ _ _ _ (P j hj.1) (P l hl.1) hj.2 hl.2
      --> this : (z j - z l) ^ 2 + r j ^ 2 + r l ^ 2 - 2 * r j * r l * cos (0.613 * cc (z j) (d - z j) (r j) + 0.613 * cc (z l) (d - z l) (r l)) < 1
      refine lt_of_mul_lt_mul_left ?_ (mul_nonneg (r0 j) (r0 l))
      --> ⊢ r j * r l * cos (a j - a l) < r j * r l * cos (0.613 * c j + 0.613 * c l)
      simp only [c]; /-> ⊢ r j * r l * cos (a j - a l) < r j * r l * cos (0.613 * cc (z j) (d - z j) (r j) + 0.613 * cc (z l) (d - z l) (r l)) -/ linarith [e3 j l, h.tt n])
  --> h1 : ∑ j ∈ S with 16e-4 < c j, 0.613 * c j ≤ π
  have h2 j (hj : j ∈ S) : c j ≤ (if 0.0016 < c j then c j else 0) + (if 0 < c j then 0.0016 else 0) := by split_ifs <;> linarith
  have h5 := count64 h (x i+(1/2:ℝ)•(x k-x i)) (S.filter (0 < c ·)) fun j hj => by
    --> j : Fin N;  hj : j ∈ {x ∈ S | 0 < c x}  ⊢ ‖x j - (x i + (1 / 2) • (x k - x i))‖ ≤ 3 / 2
    obtain ⟨hj,p⟩ := mem_filter.1 hj
    --> hj : j ∈ S;  p : 0 < c j
    have P := P j hj
    --> P : Pt0 (z j) (d - z j) (r j)
    have : ‖x j-(x i+(1/2:ℝ)•(x k-x i))‖^2 = r j^2+(z j-d/2)^2 := by
      rw [← sub_sub, ← R.norm_map, map_sub, map_smul, hR, e, ns3]; simp [mul_pow, sin_sq]; /-> ⊢ r j ^ 2 * cos (a j) ^ 2 + r j ^ 2 * (1 - cos (a j) ^ 2) + (z j - 2⁻¹ * d) ^ 2 = r j ^ 2 + (z j - d / 2) ^ 2 -/ ring
    refine le_of_sq_le_sq ?_ (by norm_num)
    --> ⊢ ‖x j - (x i + (1 / 2) • (x k - x i))‖ ^ 2 ≤ (3 / 2) ^ 2
    have d2 : d^2 ≤ 1.0000001^2 := by gcongr
    rcases (P.pos p).2 with q|q <;> linarith [mul_pos (P.pos p).1 (P.pos2 p), sq_nonneg (z j), sq_nonneg (d-z j)]
  --> h5 : ↑(#({x ∈ S | 0 < c x})) ≤ 64
  have h3 := sum_le_sum h2
  --> h3 : ∑ i ∈ S, c i ≤ ∑ i ∈ S, ((if 16e-4 < c i then c i else 0) + if 0 < c i then 16e-4 else 0)
  rw [sum_add_distrib, ← sum_filter, ← sum_filter, sum_const, nsmul_eq_mul] at h3
  --> h3 : ∑ i ∈ S, c i ≤ ∑ a ∈ S with 16e-4 < c a, c a + ↑(#({a ∈ S | 0 < c a})) * 16e-4
  rw [← mul_sum] at h1
  --> h1 : 0.613 * ∑ i ∈ S with 16e-4 < c i, c i ≤ π
  rw [← sum_erase_add _ _ (mem_univ i), ← sum_erase_add _ _ (mem_erase.2 ⟨n, mem_univ k⟩), sum_congr rfl fun j _ => e4 j, tt_comm (x i) (x k), ← neg_sub (x k) (x i)]
  --> ⊢ ∑ j ∈ (univ.erase i).erase k, d * c j + (pl (qq (tt (x k - x i))) * ⟪x k - x i, x k - x i⟫ - pl (qq (tt (x k - x k))) * ⟪x k - x k, x k - x i⟫) + (pl (qq (tt (x i - x i))) * ⟪x i - x i, x k - x i⟫ - pl (qq (tt (x k - x i))) * ⟪-(x k - x i), x k - x i⟫) ≤ 7.229 * d
  simp only [sub_self, inner_zero_left, inner_neg_left, real_inner_self_eq_norm_sq, ed]
  --> ⊢ … + (pl (qq (tt (x k - x i))) * d ^ 2 - pl (qq (tt 0)) * 0) + (pl (qq (tt 0)) * 0 - pl (qq (tt (x k - x i))) * -d ^ 2) ≤ 7.229 * d
  have : d^2 ≤ 1.0000001^2 := by gcongr
  have h4 : d*∑ j ∈ S, c j ≤ d*5.228 := by gcongr; /-> ⊢ ∑ j ∈ S, c j ≤ 5.228 -/ linarith [pi_lt_d4]
  rw [← mul_sum]
  --> ⊢ d * ∑ i ∈ (univ.erase i).erase k, c i + … + … ≤ 7.229 * d
  linarith [ mul_le_mul_of_nonneg_right (qq1 (h.tt n)) (sq_nonneg d)]

lemma pl_d (q : ℝ) : HasDerivAt pl (dpl q) q :=
  have h {n} {c : ℝ} := (hasDerivAt_pow n q).const_mul c
  (((((h.fun_add h).fun_add h).fun_add h).fun_add h).fun_add h).congr_deriv (by norm_num [dpl]; /-> ⊢ 233 / 1000 * (2 * q) + 331 / 1000 * (3 * q ^ 2) + 26 / 125 * (4 * q ^ 3) + 21 / 125 * (5 * q ^ 4) + 3 / 125 * (6 * q ^ 5) + 9 / 250 * (8 * q ^ 7) = 233 / 500 * q + 993 / 1000 * q ^ 2 + 104 / 125 * q ^ 3 + 21 / 25 * q ^ 4 + 18 / 125 * q ^ 5 + 36 / 125 * q ^ 7 -/ ring)
lemma qq_d (t : ℝ) : HasDerivAt (fun t => pl (qq t)) (-1.625*dpl (qq t)) t := by
  refine hasDerivAt_of_hasDerivAt_of_ne' (x := 8/13) (g := fun t => -1.625*dpl (qq t)) (fun t h => ?_) (by unfold pl qq; fun_prop) (by unfold dpl qq; fun_prop) t
  --> h : t ≠ 8 / 13
  rcases h.lt_or_gt with h|h
  --> h : t < 8 / 13
  · have e s (h : s < 8/13) : qq s = 1-1.625*s := max_eq_left (by linarith)
    refine (((pl_d _).comp t (((hasDerivAt_id' t).const_mul 1.625).const_sub 1)).congr_deriv ?_).congr_of_eventuallyEq ?_
    --> ⊢ dpl (1 - 1.625 * t) * -(1.625 * 1) = -1.625 * dpl (qq t)
    · rw [e t h]; /-> ⊢ dpl (1 - 1.625 * t) * -(1.625 * 1) = -1.625 * dpl (1 - 1.625 * t) -/ ring
    --> ⊢ (fun t => pl (qq t)) =ᶠ[𝓝 t] pl ∘ fun x => 1 - 1.625 * x
    filter_upwards [eventually_lt_nhds h] with s h; rw [e s h]; /-> s : ℝ;  h : s < 8 / 13  ⊢ pl (1 - 1.625 * s) = (pl ∘ fun x => 1 - 1.625 * x) s -/ rfl
  --> h : 8 / 13 < t
  · have e s (h : 8/13 < s) : qq s = 0 := max_eq_right (by linarith)
    refine ((hasDerivAt_const t (0:ℝ)).congr_deriv (by simp [e t h, dpl])).congr_of_eventuallyEq ?_
    --> ⊢ (fun t => pl (qq t)) =ᶠ[𝓝 t] fun x => 0
    filter_upwards [eventually_gt_nhds h] with s h; /-> s : ℝ;  h : 8 / 13 < s  ⊢ pl (qq s) = 0 -/ simp [e s h]
def wv (y : Space) := pl (qq (tt y)) • y
@[fun_prop] lemma wv_c : ContDiff ℝ 1 wv := by
  have : ContDiff ℝ 1 fun t => pl (qq t) := contDiff_one_iff_deriv.2 ⟨fun t => (qq_d t).differentiableAt, by rw [funext fun t => (qq_d t).deriv]; unfold dpl qq; /-> ⊢ Continuous fun t => -1.625 * (0.466 * max (1 - 1.625 * t) 0 + 0.993 * max (1 - 1.625 * t) 0 ^ 2 + 0.832 * max (1 - 1.625 * t) 0 ^ 3 + 0.84 * max (1 - 1.625 * t) 0 ^ 4 + 0.144 * max (1 - 1.625 * t) 0 ^ 5 + 0.288 * max (1 - 1.625 * t) 0 ^ 7) -/ fun_prop⟩
  exact (this.comp ((contDiff_norm_sq ℝ).sub contDiff_const)).smul contDiff_id
lemma line_d {E : Type} [NormedAddCommGroup E] [NormedSpace ℝ E] (y v : E) : HasDerivAt (fun s : ℝ => y+s•v) v 0 := by
  simpa using ((hasDerivAt_id' (0:ℝ)).smul_const v).const_add y
lemma wv_d (y v : Space) : HasDerivAt (fun s : ℝ => wv (y+s•v)) (pl (qq (tt y))•v+(-1.625*dpl (qq (tt y))*(2*⟪y,v⟫))•y) 0 :=
  (((qq_d _).comp 0 ((line_d y v).norm_sq.sub_const 1)).smul (line_d y v)).congr_deriv (by simp [tt])
section
variable {N : ℕ}
def VV (x : Fin N → Space) (i : Fin N) : Space := x i+(1/7.229:ℝ)•∑ j, wv (x j-x i)+WithLp.toLp 2 fun _ => 100
lemma VV_c : ContDiff ℝ 1 (VV (N := N)) := by unfold VV; /-> ⊢ ContDiff ℝ 1 fun x i => x i + (1 / 7.229) • ∑ j, wv (x j - x i) + WithLp.toLp 2 fun x => 100 -/ fun_prop
lemma VV_tr (x : Fin N → Space) : LinearMap.trace ℝ _ (fderiv ℝ VV x).toLinearMap = 3*N+1/7.229*S2 x om := by
  have e v i : fderiv ℝ VV x v i = v i+(1/7.229:ℝ)•∑ j ∈ univ.erase i, (pl (qq (tt (x j-x i)))•(v j-v i)+(-1.625*dpl (qq (tt (x j-x i)))*(2*⟪x j-x i,v j-v i⟫))•(x j-x i)) := by
    rw [sum_erase _ (by simp)]
    --> ⊢ (fderiv ℝ VV x) v i = v i + (1 / 7.229) • ∑ x_1, (pl (qq (tt (x x_1 - x i))) • (v x_1 - v i) + (-1.625 * dpl (qq (tt (x x_1 - x i))) * (2 * ⟪x x_1 - x i, v x_1 - v i⟫)) • (x x_1 - x i))
    refine (hasDerivAt_pi.1 (((VV_c.differentiable (by simp)) x).hasFDerivAt.hasLineDerivAt v) i).unique ?_
    --> ⊢ HasDerivAt (fun x_1 => VV (x + x_1 • v) i) (v i + …) 0
    have (s : ℝ) j : (x+s•v) j-(x+s•v) i = x j-x i+s•(v j-v i) := by simp only [Pi.add_apply, Pi.smul_apply]; /-> ⊢ x j + s • v j - (x i + s • v i) = x j - x i + s • (v j - v i) -/ module
    simp only [VV, this]
    --> ⊢ HasDerivAt (fun x_1 => (x + x_1 • v) i + (1 / 7.229) • ∑ x_2, wv (x x_2 - x i + x_1 • (v x_2 - v i)) + WithLp.toLp 2 fun x => 100) … 0
    exact ((line_d _ _).add ((HasDerivAt.fun_sum fun j _ => wv_d _ _).const_smul (1/7.229:ℝ))).add_const _
  rw [LinearMap.trace_eq_matrix_trace ℝ (Pi.basis fun _ => (EuclideanSpace.basisFun (Fin 3) ℝ).toBasis), Matrix.trace, Fintype.sum_sigma,
    show (3*N:ℝ) = ∑ i : Fin N, 3 by simp [mul_comm], S2, mul_sum, ← sum_add_distrib]
  --> ⊢ ∑ x_1, ∑ y, ((LinearMap.toMatrix (Pi.basis fun x => (EuclideanSpace.basisFun (Fin 3) ℝ).toBasis) (Pi.basis fun x => (EuclideanSpace.basisFun (Fin 3) ℝ).toBasis)) ↑(fderiv ℝ VV x)).diag ⟨x_1, y⟩ = ∑ x_1, (3 + 1 / 7.229 * ∑ j ∈ univ.erase x_1, om (tt (x x_1 - x j)))
  refine sum_congr rfl fun i _ => ?_
  --> i : Fin N;  x✝ : i ∈ univ  ⊢ ∑ y, … ⟨i, y⟩ = 3 + 1 / 7.229 * ∑ j ∈ univ.erase i, om (tt (x i - x j))
  simp only [Matrix.diag, LinearMap.toMatrix_apply, Pi.basis_repr, Pi.basis_apply, OrthonormalBasis.coe_toBasis_repr_apply, EuclideanSpace.basisFun_repr, ContinuousLinearMap.coe_coe, e, PiLp.add_apply, PiLp.smul_apply, smul_eq_mul, WithLp.ofLp_sum, Finset.sum_apply]
  --> ⊢ ∑ y, ((Pi.single i (… y) i).ofLp y + 1 / 7.229 * ∑ c ∈ univ.erase i, (pl (qq (tt (x c - x i))) * (Pi.single i (… y) c - Pi.single i ((EuclideanSpace.basisFun (Fin 3) ℝ).toBasis y) i).ofLp y + -1.625 * dpl (qq (tt (x c - x i))) * (2 * ⟪x c - x i, Pi.single i ((EuclideanSpace.basisFun (Fin 3) ℝ).toBasis y) c - Pi.single i ((EuclideanSpace.basisFun (Fin 3) ℝ).toBasis y) i⟫) * (x c - x i).ofLp y)) = …
  rw [sum_add_distrib, ← mul_sum, sum_comm]
  --> ⊢ ∑ x, (Pi.single i (… x) i).ofLp x + 1 / 7.229 * ∑ y ∈ univ.erase i, ∑ x_1, (pl (qq (tt (x y - x i))) * (Pi.single i (… x_1) y - Pi.single i (… x_1) i).ofLp x_1 + -1.625 * dpl (qq (tt (x y - x i))) * (2 * ⟪x y - x i, Pi.single i (… x_1) y - Pi.single i (… x_1) i⟫) * (x y - x i).ofLp x_1) = …
  congr 1; /-> ⊢ ∑ x, (Pi.single i ((EuclideanSpace.basisFun (Fin 3) ℝ).toBasis x) i).ofLp x = 3 -/ simp
  congr 1; refine sum_congr rfl fun j h => ?_
  --> j : Fin N;  h : j ∈ univ.erase i
  --> ⊢ ∑ x_1, (pl (qq (tt (x j - x i))) * (Pi.single i … j - …).ofLp x_1 + -1.625 * dpl (qq (tt (x j - x i))) * (2 * ⟪x j - x i, Pi.single i … j - …⟫) * (x j - x i).ofLp x_1) = om (tt (x i - x j))
  rw [tt_comm (x i)]; generalize x j-x i = y
  --> y : Space
  --> ⊢ ∑ x, (pl (qq (tt y)) * (Pi.single i (… x) j - Pi.single i (… x) i).ofLp x + -1.625 * dpl (qq (tt y)) * (2 * ⟪y, Pi.single i (… x) j - Pi.single i (… x) i⟫) * y.ofLp x) = om (tt y)
  rw [om, show 1+tt y = ‖y‖^2 by simp [tt], ns3]
  --> ⊢ … = 3.25 * (y.ofLp 0 ^ 2 + y.ofLp 1 ^ 2 + y.ofLp 2 ^ 2) * dpl (qq (tt y)) - 3 * pl (qq (tt y))
  simp [ne_of_mem_erase h, ip3, Fin.sum_univ_three]; /-> ⊢ -pl (qq (tt y)) + 1.625 * dpl (qq (tt y)) * (2 * y.ofLp 0) * y.ofLp 0 + (-pl (qq (tt y)) + 1.625 * dpl (qq (tt y)) * (2 * y.ofLp 1) * y.ofLp 1) + (-pl (qq (tt y)) + 1.625 * dpl (qq (tt y)) * (2 * y.ofLp 2) * y.ofLp 2) = … -/ ring
lemma det_lo {E : Type} [NormedAddCommGroup E] [NormedSpace ℝ E] [FiniteDimensional ℝ E] {C d : ℝ} (C0 : 0 < C) (d0 : 0 < d) :
    ∀ᶠ e in 𝓝 (0:ℝ), 0 ≤ e → ∀ A : E →L[ℝ] E, ‖A‖ ≤ C → 1+e*(LinearMap.trace ℝ _ A.toLinearMap-d) ≤ (1+e•A).det := by
  let b := Module.finBasis ℝ E
  have D : Differentiable ℝ fun A : E →L[ℝ] E => A.det := by
    simp only [ContinuousLinearMap.det, ← LinearMap.det_toMatrix b, Matrix.det_apply', LinearMap.toMatrix_apply]
    --> ⊢ Differentiable ℝ fun A => ∑ x, ↑↑(Equiv.Perm.sign x) * ∏ x_1, (b.repr (↑A (b x_1))) (x x_1)
    refine ContDiff.differentiable (n := 1) (.sum fun s _ => contDiff_const.mul (contDiff_prod fun i _ => ?_)) (by simp)
    --> s : Equiv.Perm (Fin (Module.finrank ℝ E));  x✝¹ : s ∈ univ;  i : Fin (Module.finrank ℝ E)
    --> x✝ : i ∈ univ  ⊢ ContDiff ℝ 1 fun x => (b.repr (↑x (b i))) (s i)
    exact (b.coord (s i)).toContinuousLinearMap.contDiff.comp (f := fun A : E →L[ℝ] E => A (b i)) (by fun_prop)
  have D := (D 1).hasFDerivAt
  --> D : HasFDerivAt (fun A => A.det) (fderiv ℝ (fun A => A.det) 1) 1
  generalize fderiv ℝ (fun A : E →L[ℝ] E => A.det) 1 = F at D
  --> F : (E →L[ℝ] E) →L[ℝ] ℝ;  D : HasFDerivAt (fun A => A.det) F 1
  have eF A : F A = LinearMap.trace ℝ _ A.toLinearMap := by
    refine HasDerivAt.unique (D.hasLineDerivAt A) ?_
    --> ⊢ HasDerivAt (fun t => (fun A => A.det) (1 + t • A)) ((LinearMap.trace ℝ E) ↑A) 0
    have (s : ℝ) : (1+s•A).det = (1+s•LinearMap.toMatrix b b A.toLinearMap).det := by
      rw [ContinuousLinearMap.det, ← LinearMap.det_toMatrix b]; congr 1; /-> ⊢ (LinearMap.toMatrix b b) ↑(1 + s • A) = 1 + s • (LinearMap.toMatrix b b) ↑A -/ simp
    simp only [this, Matrix.det_one_add_smul (R := ℝ)]
    --> ⊢ HasDerivAt (fun t => 1 + ((LinearMap.toMatrix b b) ↑A).trace * t + Polynomial.eval t (1 + Polynomial.X • ((LinearMap.toMatrix b b) ↑A).map ⇑Polynomial.C).det.divX.divX * t ^ 2) ((LinearMap.trace ℝ E) ↑A) 0
    refine ((((hasDerivAt_id' (0:ℝ)).const_mul _).const_add 1).add ((Polynomial.hasDerivAt _ 0).mul (hasDerivAt_pow 2 0))).congr_deriv ?_
    --> ⊢ ((LinearMap.toMatrix b b) ↑A).trace * 1 + (Polynomial.eval 0 (Polynomial.derivative …) * 0 ^ 2 + Polynomial.eval 0 (1 + Polynomial.X • ((LinearMap.toMatrix b b) ↑A).map ⇑Polynomial.C).det.divX.divX * (↑2 * 0 ^ (2 - 1))) = (LinearMap.trace ℝ E) ↑A
    simp [LinearMap.trace_eq_matrix_trace ℝ b]
  --> eF : ∀ (A : E →L[ℝ] E), F A = (LinearMap.trace ℝ E) ↑A
  obtain ⟨r,r0,h⟩ := Metric.eventually_nhds_iff.1 ((hasFDerivAt_iff_isLittleO_nhds_zero.1 D).def (div_pos d0 C0))
  --> r : ℝ;  r0 : r > 0
  --> h : ∀ ⦃y : E →L[ℝ] E⦄, dist y 0 < r → ‖(1 + y).det - ContinuousLinearMap.det 1 - F y‖ ≤ d / C * ‖y‖
  filter_upwards [eventually_lt_nhds (div_pos r0 C0)] with e he e0 A hA
  --> e : ℝ;  he : e < r / C;  e0 : 0 ≤ e;  A : E →L[ℝ] E;  hA : ‖A‖ ≤ C
  have k : ‖e•A‖ ≤ e*C := by rw [norm_smul, norm_of_nonneg e0]; /-> ⊢ e * ‖A‖ ≤ e * C -/ gcongr
  have h := (h (y := e•A) (by rw [dist_zero_right]; exact k.trans_lt ((lt_div_iff₀ C0).1 he))).trans (mul_le_mul_of_nonneg_left k (by positivity))
  --> h : ‖(1 + e • A).det - ContinuousLinearMap.det 1 - F (e • A)‖ ≤ d / C * (e * C)
  rw [map_smul, eF, show d/C*(e*C) = e*d by field_simp, show (1 : E →L[ℝ] E).det = 1 from LinearMap.det_id, smul_eq_mul] at h
  --> h : ‖(1 + e • A).det - 1 - e * (LinearMap.trace ℝ E) ↑A‖ ≤ e * d
  linarith [(abs_le.1 h).1]
lemma all_ball {L} : allowed N L ⊆ Metric.closedBall 0 |2*L| := fun x h => by
  --> ⊢ x ∈ Metric.closedBall 0 |2 * L|
  rw [mem_closedBall_zero_iff, pi_norm_le_iff_of_nonneg (abs_nonneg _)]
  --> ⊢ ∀ (i : Fin N), ‖x i‖ ≤ |2 * L|
  intro i
  --> i : Fin N
  have k k := pow_le_pow_left₀ (h.1 i k).1 (h.1 i k).2 2
  --> k : ∀ (k : Fin 3), (x i).ofLp k ^ 2 ≤ L ^ 2
  rw [← abs_norm, ← sq_le_sq, ns3]; /-> ⊢ (x i).ofLp 0 ^ 2 + (x i).ofLp 1 ^ 2 + (x i).ofLp 2 ^ 2 ≤ (2 * L) ^ 2 -/ linarith [k 0, k 1, k 2, sq_nonneg L]
lemma all_fin {L} : volume (allowed N L) ≠ ⊤ := ((measure_mono all_ball).trans_lt measure_closedBall_lt_top).ne
lemma W_bd {x : Fin N → Space} (h : Apart x) (i) : ‖∑ j, wv (x j-x i)‖ ≤ 540 := by
  rw [← sum_erase (a := i) _ (by simp [wv])]
  --> ⊢ ‖∑ x_1 ∈ univ.erase i, wv (x x_1 - x i)‖ ≤ 540
  refine (norm_sum_le_of_le _ (n := fun j => 2*mw (tt (x i-x j))) fun j hj => ?_).trans (by rw [← mul_sum]; /-> ⊢ 2 * ∑ i_1 ∈ univ.erase i, mw (tt (x i - x i_1)) ≤ 540 -/ linarith [pack h (x i) (univ.erase i)])
  --> j : Fin N;  hj : j ∈ univ.erase i  ⊢ ‖wv (x j - x i)‖ ≤ 2 * mw (tt (x i - x j))
  have p := h.tt (ne_of_mem_erase hj)
  --> p : 0 ≤ tt (x j - x i)
  rw [tt_comm]; generalize x j-x i = y at *
  --> y : Space;  p : 0 ≤ tt y  ⊢ ‖wv y‖ ≤ 2 * mw (tt y)
  rcases le_total 0.9 (tt y) with k|k
  --> k : 0.9 ≤ tt y
  · simp [wv, qqz k, (mw_pos _).le]
  --> k : tt y ≤ 0.9
  rw [wv, norm_smul, norm_of_nonneg (pl_nn (qq0 _))]
  --> ⊢ pl (qq (tt y)) * ‖y‖ ≤ 2 * mw (tt y)
  have : ‖y‖ ≤ 1.5 := by unfold tt at k; /-> k : ‖y‖ ^ 2 - 1 ≤ 0.9 -/ nlinarith
  linarith [mw_ge (tt y), mul_le_mul_of_nonneg_right (qq1 p) (norm_nonneg y)]
lemma maps (A : Arc) {L e : ℝ} (e0 : 0 ≤ e) (e1 : e ≤ 1e-10) {x} (h : x ∈ allowed N L) : x+e•VV x ∈ allowed N (L+e*(L+200)) := by
  constructor
  --> ⊢ x + e • VV x ∈ _root_.box N (L + e * (L + 200))
  · intro i k
    --> i : Fin N;  k : Fin 3  ⊢ ((x + e • VV x) i).ofLp k ∈ Set.Icc 0 (L + e * (L + 200))
    have := abs_le.1 ((PiLp.norm_apply_le _ k).trans (W_bd h.2 i))
    --> this : -540 ≤ (∑ j, wv (x j - x i)).ofLp k ∧ (∑ j, wv (x j - x i)).ofLp k ≤ 540
    have ⟨a,b⟩ := h.1 i k
    --> a : 0 ≤ (x i).ofLp k;  b : (x i).ofLp k ≤ L
    simp only [VV, Pi.add_apply, Pi.smul_apply, PiLp.add_apply, PiLp.smul_apply, smul_eq_mul]
    --> ⊢ (x i).ofLp k + e * ((x i).ofLp k + 1 / 7.229 * (∑ j, wv (x j - x i)).ofLp k + 100) ∈ Set.Icc 0 (L + e * (L + 200))
    exact ⟨add_nonneg a (mul_nonneg e0 (by norm_num1; linarith)), add_le_add b (mul_le_mul_of_nonneg_left (by norm_num1; linarith) e0)⟩
  --> ⊢ ∀ (i j : Fin N), i ≠ j → 1 ≤ ‖(x + e • VV x) i - (x + e • VV x) j‖
  intro k i n
  --> k i : Fin N;  n : k ≠ i  ⊢ 1 ≤ ‖(x + e • VV x) k - (x + e • VV x) i‖
  have d1 := h.2 k i n
  --> d1 : 1 ≤ ‖x k - x i‖
  have b := norm_sub_le_of_le (W_bd h.2 i) (W_bd h.2 k)
  --> b : ‖∑ j, wv (x j - x i) - ∑ j, wv (x j - x k)‖ ≤ 540 + 540
  have c := contact A h.2 n
  --> c : ‖x k - x i‖ ≤ 1.0000001 → ∑ j, (pl (qq (tt (x j - x i))) * ⟪x j - x i, x k - x i⟫ - pl (qq (tt (x j - x k))) * ⟪x j - x k, x k - x i⟫) ≤ 7.229 * ‖x k - x i‖
  simp only [← real_inner_smul_left, sum_sub_distrib, ← sum_inner, ← wv.eq_1] at c
  --> c : ‖x k - x i‖ ≤ 1.0000001 → ⟪∑ i_1, wv (x i_1 - x i), x k - x i⟫ - ⟪∑ i, wv (x i - x k), x k - x i⟫ ≤ 7.229 * ‖x k - x i‖
  rw [← inner_sub_left] at c
  --> c : ‖x k - x i‖ ≤ 1.0000001 → ⟪∑ i_1, wv (x i_1 - x i) - ∑ i, wv (x i - x k), x k - x i⟫ ≤ 7.229 * ‖x k - x i‖
  rw [show (x+e•VV x) k-(x+e•VV x) i = (1+e)•(x k-x i)-(e*(1000/7229))•(∑ j, wv (x j-x i)-∑ j, wv (x j-x k)) by simp only [VV, Pi.add_apply, Pi.smul_apply]; norm_num1; /-> ⊢ x k + e • (x k + (1000 / 7229) • ∑ j, wv (x j - x k) + WithLp.toLp 2 fun x => 100) - (x i + e • (x i + (1000 / 7229) • ∑ j, wv (x j - x i) + WithLp.toLp 2 fun x => 100)) = … -/ module]
  --> ⊢ 1 ≤ ‖(1 + e) • (x k - x i) - (e * (1000 / 7229)) • (∑ j, wv (x j - x i) - ∑ j, wv (x j - x k))‖
  generalize ∑ j, wv (x j-x i)-∑ j, wv (x j-x k) = W at *
  --> W : Space;  b : ‖W‖ ≤ 540 + 540;  c : ‖x k - x i‖ ≤ 1.0000001 → ⟪W, x k - x i⟫ ≤ 7.229 * ‖x k - x i‖
  --> ⊢ 1 ≤ ‖(1 + e) • (x k - x i) - (e * (1000 / 7229)) • W‖
  generalize x k-x i = D at *
  --> D : Space;  d1 : 1 ≤ ‖D‖;  c : ‖D‖ ≤ 1.0000001 → ⟪W, D⟫ ≤ 7.229 * ‖D‖
  --> ⊢ 1 ≤ ‖(1 + e) • D - (e * (1000 / 7229)) • W‖
  rcases le_total ‖D‖ 1.0000001 with p|p
  --> p : ‖D‖ ≤ 1.0000001
  · have := real_inner_le_norm ((1+e)•D-(e*(1000/7229))•W) D
    --> this : ⟪(1 + e) • D - (e * (1000 / 7229)) • W, D⟫ ≤ ‖(1 + e) • D - (e * (1000 / 7229)) • W‖ * ‖D‖
    rw [inner_sub_left, real_inner_smul_left, real_inner_smul_left, real_inner_self_eq_norm_sq] at this
    --> this : (1 + e) * ‖D‖ ^ 2 - e * (1000 / 7229) * ⟪W, D⟫ ≤ ‖(1 + e) • D - (e * (1000 / 7229)) • W‖ * ‖D‖
    refine le_of_mul_le_mul_right ?_ (show 0 < ‖D‖ by linarith)
    --> ⊢ 1 * ‖D‖ ≤ ‖(1 + e) • D - (e * (1000 / 7229)) • W‖ * ‖D‖
    have q : ‖D‖ ≤ ‖D‖^2 := by nlinarith
    linarith [mul_le_mul_of_nonneg_left (c p) e0, mul_le_mul_of_nonneg_left q e0]
  --> p : 1.0000001 ≤ ‖D‖
  · refine le_trans ?_ (norm_sub_norm_le _ _)
    --> ⊢ 1 ≤ ‖(1 + e) • D‖ - ‖(e * (1000 / 7229)) • W‖
    rw [norm_smul, norm_smul, norm_of_nonneg (by positivity), norm_of_nonneg (by positivity)]
    --> ⊢ 1 ≤ (1 + e) * ‖D‖ - e * (1000 / 7229) * ‖W‖
    nlinarith
lemma vstep (A : Arc) {L c : ℝ} (h : ∀ x ∈ allowed N L, c ≤ S2 x om) :
    ∀ᶠ e in 𝓝 (0:ℝ), 0 ≤ e → (1+e*(3*N+1/7.229*c-1))*partitionFunction N L ≤ partitionFunction N (L+e*(L+200)) := by
  obtain ⟨C,C0,hC⟩ := ((isCompact_closedBall (0 : Fin N → Space) |2*L|).image (VV_c.continuous_fderiv (by simp))).isBounded.exists_pos_norm_le
  --> C : ℝ;  C0 : C > 0;  hC : ∀ x ∈ fderiv ℝ VV '' Metric.closedBall 0 |2 * L|, ‖x‖ ≤ C
  rw [Set.forall_mem_image] at hC
  --> hC : ∀ ⦃x : Fin N → Space⦄, x ∈ Metric.closedBall 0 |2 * L| → ‖fderiv ℝ VV x‖ ≤ C
  have D := (VV_c (N := N)).differentiable (by simp)
  --> D : Differentiable ℝ VV
  filter_upwards [det_lo (E := Fin N → Space) C0 one_pos, eventually_le_nhds (show (0:ℝ) < 1e-10 by norm_num), eventually_lt_nhds (one_div_pos.2 C0)] with e h1 h2 h3 e0
  --> e : ℝ
  --> h1 : 0 ≤ e → ∀ (A : (Fin N → Space) →L[ℝ] Fin N → Space), ‖A‖ ≤ C → 1 + e * ((LinearMap.trace ℝ (Fin N → Space)) ↑A - 1) ≤ (1 + e • A).det
  --> h2 : e ≤ 1e-10;  h3 : e < 1 / C;  e0 : 0 ≤ e
  rw [lt_div_iff₀ C0] at h3
  --> h3 : e * C < 1
  have m := (allowed_closed N L).measurableSet
  --> m : MeasurableSet (allowed N L)
  have := lintegral_abs_det_fderiv_le_addHaar_image volume m (f := fun x => x+e•VV x) (f' := fun x => 1+e•fderiv ℝ VV x)
    (fun x _ => ((hasFDerivAt_id x).add ((D x).hasFDerivAt.const_smul e)).hasFDerivWithinAt) (fun x hx y hy k => by
      --> x : Fin N → Space;  hx : x ∈ allowed N L;  y : Fin N → Space;  hy : y ∈ allowed N L
      --> k : (fun x => x + e • VV x) x = (fun x => x + e • VV x) y  ⊢ x = y
      have := (convex_closedBall _ _).norm_image_sub_le_of_norm_fderiv_le (fun x _ => D x) hC (all_ball hx) (all_ball hy)
      --> this : ‖VV y - VV x‖ ≤ C * ‖y - x‖
      have q : ‖x-y‖ = ‖e•(VV y-VV x)‖ := by congr 1; /-> ⊢ x - y = e • (VV y - VV x) -/ linear_combination (norm := module) k
      rw [norm_smul, norm_of_nonneg e0] at q
      --> q : ‖x - y‖ = e * ‖VV y - VV x‖
      rw [norm_sub_rev y] at this
      --> this : ‖VV y - VV x‖ ≤ C * ‖x - y‖
      rw [← sub_eq_zero, ← norm_le_zero_iff]; /-> ⊢ ‖x - y‖ ≤ 0 -/ nlinarith [mul_le_mul_of_nonneg_left this e0])
  --> this : ∫⁻ (x : Fin N → Space) in allowed N L, ENNReal.ofReal |(1 + e • fderiv ℝ VV x).det| ≤ volume ((fun x => x + e • VV x) '' allowed N L)
  rw [partitionFunction, partitionFunction, ← ENNReal.ofReal_le_iff_le_toReal all_fin, ENNReal.ofReal_mul' ENNReal.toReal_nonneg, ENNReal.ofReal_toReal all_fin, ← setLIntegral_const]
  --> ⊢ ∫⁻ (x : Fin N → Space) in allowed N L, ENNReal.ofReal … ≤ volume (allowed N (L + e * (L + 200)))
  refine (setLIntegral_mono' m fun x hx => ENNReal.ofReal_le_ofReal ?_).trans (this.trans (measure_mono (Set.image_subset_iff.2 fun x => maps A e0 h2)))
  --> x : Fin N → Space;  hx : x ∈ allowed N L
  --> ⊢ 1 + e * (3 * ↑N + 1 / 7.229 * c - 1) ≤ |(1 + e • fderiv ℝ VV x).det|
  refine le_trans ?_ ((h1 e0 _ (hC (all_ball hx))).trans (le_abs_self _))
  --> ⊢ 1 + e * (3 * ↑N + 1 / 7.229 * c - 1) ≤ 1 + e * ((LinearMap.trace ℝ (Fin N → Space)) ↑(fderiv ℝ VV x) - 1)
  rw [VV_tr]; gcongr; /-> ⊢ c ≤ S2 x om -/ exact h x hx
lemma dini {Z g : ℝ → ℝ} (m : Monotone Z) (c : Continuous g) {a b} (ab : a ≤ b)
    (h : ∀ x ∈ Set.Icc a b, ∀ᶠ y in 𝓝 x, x ≤ y → Z x*exp (g x) ≤ Z y*exp (g y)) : Z a*exp (g a) ≤ Z b*exp (g b) := by
  let S := {x | x ≤ b ∧ Z a*exp (g a) ≤ Z x*exp (g x)}
  have aS : a ∈ S := ⟨ab, le_rfl⟩
  obtain ⟨x,hx⟩ := Real.exists_isLUB ⟨a,aS⟩ ⟨b, fun _ h => h.1⟩
  --> x : ℝ;  hx : IsLUB S x
  have xb : x ≤ b := hx.2 fun _ h => h.1
  have k : Z a*exp (g a) ≤ Z x*exp (g x) := closure_minimal (t := {y | Z a*exp (g a) ≤ Z x*exp (g y)}) (fun y (h : y ∈ S) => h.2.trans (by gcongr; /-> y : ℝ;  h : y ∈ S  ⊢ Z y ≤ Z x -/ exact m (hx.1 h)))
    (isClosed_le (by fun_prop) (by fun_prop)) (hx.mem_closure ⟨a,aS⟩)
  rcases xb.eq_or_lt with rfl|l; /-> ab : a ≤ x;  h : ∀ x_1 ∈ Set.Icc a x, ∀ᶠ (y : ℝ) in 𝓝 x_1, x_1 ≤ y → Z x_1 * rexp (g x_1) ≤ Z y * rexp (g y);  xb : x ≤ x  ⊢ Z a * rexp (g a) ≤ Z x * rexp (g x) -/ exact k
  --> l : x < b
  obtain ⟨y,p,q,r⟩ := ((h x ⟨hx.1 aS,xb⟩).and (eventually_le_nhds l)).exists_gt
  --> y : ℝ;  p : x < y;  q : x ≤ y → Z x * rexp (g x) ≤ Z y * rexp (g y);  r : y ≤ b
  exact absurd (hx.1 ⟨r, k.trans (q p.le)⟩) p.not_ge
lemma Z0 {L} : 0 ≤ partitionFunction N L := ENNReal.toReal_nonneg
lemma dense (n : ℕ) : 1.05362*(1.56*n:ℝ)^3 ≤ (4*n^3:ℕ) := by push_cast; /-> ⊢ 1.05362 * (1.56 * ↑n) ^ 3 ≤ 4 * ↑n ^ 3 -/ linarith [pow_nonneg (n.cast_nonneg (α := ℝ)) 3]
lemma tend156 : Tendsto (fun n : ℕ => (1.56*n:ℝ)) atTop atTop := tendsto_natCast_atTop_atTop.const_mul_atTop (by norm_num)
theorem virial (A : Arc) {c P : ℝ} (H : AvgGe om c) (c0 : 0 ≤ c) (P4 : P ≤ 4) (hP : 3*P+0.001 ≤ 1.05362*(3+1/7.229*c)) : Claim P := by
  intro s ⟨s0,s1⟩ ε ε0
  --> s : ℝ;  s0 : 0 < s;  s1 : s < 1;  ε : ℝ;  ε0 : 0 < ε
  --> ⊢ ∀ᶠ (n : ℕ) in atTop, partitionFunction (4 * n ^ 3) (s * (1.56 * ↑n)) ≤ partitionFunction (4 * n ^ 3) (1.56 * ↑n) * rexp (ε * ↑n ^ 3 - P * (1 - s ^ 3) * (1.56 * ↑n) ^ 3)
  obtain ⟨L0,H⟩ := eventually_atTop.1 (H.and (eventually_ge_atTop 1e8))
  --> L0 : ℝ
  --> H : ∀ (b : ℝ), L0 ≤ b → (∀ (N : ℕ), 1.05362 * b ^ 3 ≤ ↑N → ∀ x ∈ allowed N b, ↑N * c ≤ ∑ i, ∑ j ∈ univ.erase i, om (tt (x i - x j))) ∧ 1e8 ≤ b
  filter_upwards [(tend156.const_mul_atTop s0).eventually_ge_atTop L0] with n hn
  --> n : ℕ;  hn : L0 ≤ s * (1.56 * ↑n)
  have dn := dense n
  --> dn : 1.05362 * (1.56 * ↑n) ^ 3 ≤ ↑(4 * n ^ 3)
  generalize 4*n^3 = N at *
  --> N : ℕ;  dn : 1.05362 * (1.56 * ↑n) ^ 3 ≤ ↑N
  --> ⊢ partitionFunction N (s * (1.56 * ↑n)) ≤ partitionFunction N (1.56 * ↑n) * …
  have := dini (Z := partitionFunction N) (g := fun L => -(P*L^3)) (a := s*(1.56*n)) (b := 1.56*n)
    (fun a b h => ENNReal.toReal_mono all_fin (measure_mono fun x k => ⟨fun i j => ⟨(k.1 i j).1, (k.1 i j).2.trans h⟩, k.2⟩)) (by fun_prop) (mul_le_of_le_one_left (by positivity) s1.le) ?_
  --> this : partitionFunction N (s * (1.56 * ↑n)) * rexp (-(P * (s * (1.56 * ↑n)) ^ 3)) ≤ partitionFunction N (1.56 * ↑n) * rexp (-(P * (1.56 * ↑n) ^ 3))
  · rw [← le_div_iff₀ (exp_pos _), mul_div_assoc, ← exp_sub] at this
    --> this : … ≤ partitionFunction N (1.56 * ↑n) * rexp (-(P * (1.56 * ↑n) ^ 3) - -(P * (s * (1.56 * ↑n)) ^ 3))
    refine this.trans (mul_le_mul_of_nonneg_left (exp_le_exp.2 ?_) Z0)
    --> ⊢ -(P * (1.56 * ↑n) ^ 3) - -(P * (s * (1.56 * ↑n)) ^ 3) ≤ ε * ↑n ^ 3 - P * (1 - s ^ 3) * (1.56 * ↑n) ^ 3
    linarith [show 0 ≤ ε*n^3 by positivity]
  --> ⊢ ∀ x ∈ Set.Icc (s * (1.56 * ↑n)) (1.56 * ↑n), ∀ᶠ (y : ℝ) in 𝓝 x, x ≤ y → partitionFunction N x * rexp (-(P * x ^ 3)) ≤ partitionFunction N y * rexp (-(P * y ^ 3))
  intro L ⟨l1,l2⟩
  --> L : ℝ;  l1 : s * (1.56 * ↑n) ≤ L;  l2 : L ≤ 1.56 * ↑n
  --> ⊢ ∀ᶠ (y : ℝ) in 𝓝 L, L ≤ y → partitionFunction N L * rexp (-(P * L ^ 3)) ≤ …
  obtain ⟨H,l3⟩ := H L (hn.trans l1)
  --> H : ∀ (N : ℕ), 1.05362 * L ^ 3 ≤ ↑N → ∀ x ∈ allowed N L, ↑N * c ≤ ∑ i, ∑ j ∈ univ.erase i, om (tt (x i - x j))
  --> l3 : 1e8 ≤ L
  have l0 : 0 < L := by linarith
  have dn : 1.05362*L^3 ≤ N := le_trans (by gcongr) dn
  have v := vstep A (H N dn)
  --> v : ∀ᶠ (e : ℝ) in 𝓝 0, 0 ≤ e → (1 + e * (3 * ↑N + 1 / 7.229 * (↑N * c) - 1)) * partitionFunction N L ≤ partitionFunction N (L + e * (L + 200))
  have D := ((((((hasDerivAt_id' (0:ℝ)).mul_const (L+200)).const_add L).fun_pow 3).const_mul P).sub_const (P*L^3)).exp
  --> D : HasDerivAt (fun x => rexp (P * (L + x * (L + 200)) ^ 3 - P * L ^ 3)) (rexp (P * (L + 0 * (L + 200)) ^ 3 - P * L ^ 3) * (P * (↑3 * (L + 0 * (L + 200)) ^ (3 - 1) * (1 * (L + 200))))) 0
  have w := eventually_nhdsWithin_iff.1 (D.tendsto_slope_zero_right.eventually_le_const (u := 3*N+1/7.229*(N*c)-1) (by
    --> ⊢ rexp (P * (L + 0 * (L + 200)) ^ 3 - P * L ^ 3) * (P * (↑3 * (L + 0 * (L + 200)) ^ (3 - 1) * (1 * (L + 200)))) < 3 * ↑N + 1 / 7.229 * (↑N * c) - 1
    have h1 := mul_le_mul_of_nonneg_right dn (show 0 ≤ 3+1/7.229*c by positivity)
    --> h1 : 1.05362 * L ^ 3 * (3 + 1 / 7.229 * c) ≤ ↑N * (3 + 1 / 7.229 * c)
    have h2 := mul_le_mul_of_nonneg_right hP (pow_nonneg l0.le 3)
    --> h2 : (3 * P + 1e-3) * L ^ 3 ≤ 1.05362 * (3 + 1 / 7.229 * c) * L ^ 3
    have h3 := mul_le_mul_of_nonneg_right P4 (sq_nonneg L)
    --> h3 : P * L ^ 2 ≤ 4 * L ^ 2
    have h4 := mul_le_mul_of_nonneg_right l3 (sq_nonneg L)
    --> h4 : 1e8 * L ^ 2 ≤ L * L ^ 2
    have : 1 ≤ L^2 := one_le_pow₀ (by linarith)
    norm_num at h1 h2 ⊢; /-> h1 : 52681 / 50000 * L ^ 3 * (3 + 1000 / 7229 * c) ≤ ↑N * (3 + 1000 / 7229 * c);  h2 : (3 * P + 1 / 1000) * L ^ 3 ≤ 52681 / 50000 * (3 + 1000 / 7229 * c) * L ^ 3  ⊢ P * (3 * L ^ 2 * (L + 200)) < 3 * ↑N + 1000 / 7229 * (↑N * c) - 1 -/ linarith))
  --> w : ∀ᶠ (x : ℝ) in 𝓝 0, x ∈ Set.Ioi 0 → x⁻¹ • (rexp (P * (L + (0 + x) * (L + 200)) ^ 3 - P * L ^ 3) - rexp (P * (L + 0 * (L + 200)) ^ 3 - P * L ^ 3)) ≤ 3 * ↑N + 1 / 7.229 * (↑N * c) - 1
  have T : Tendsto (fun y => (y-L)/(L+200)) (𝓝 L) (𝓝 0) := Continuous.tendsto' (by fun_prop) _ _ (by simp)
  filter_upwards [T.eventually v, T.eventually w] with y v w l
  --> y : ℝ
  --> v : 0 ≤ (y - L) / (L + 200) → (1 + (y - L) / (L + 200) * (3 * ↑N + 1 / 7.229 * (↑N * c) - 1)) * partitionFunction N L ≤ partitionFunction N (L + (y - L) / (L + 200) * (L + 200))
  --> w : (y - L) / (L + 200) ∈ Set.Ioi 0 → ((y - L) / (L + 200))⁻¹ • (rexp (P * (L + (0 + (y - L) / (L + 200)) * (L + 200)) ^ 3 - P * L ^ 3) - …) ≤ 3 * ↑N + 1 / 7.229 * (↑N * c) - 1
  --> l : L ≤ y
  rcases l.eq_or_lt with rfl|l; rfl
  --> l : L < y
  have p : 0 < (y-L)/(L+200) := div_pos (by linarith) (by linarith)
  have v := v p.le; have w := w p
  --> v : (1 + (y - L) / (L + 200) * (3 * ↑N + 1 / 7.229 * (↑N * c) - 1)) * partitionFunction N L ≤ partitionFunction N (L + (y - L) / (L + 200) * (L + 200))
  --> w : ((y - L) / (L + 200))⁻¹ • (rexp (P * (L + (0 + (y - L) / (L + 200)) * (L + 200)) ^ 3 - P * L ^ 3) - rexp (P * (L + 0 * (L + 200)) ^ 3 - P * L ^ 3)) ≤ 3 * ↑N + 1 / 7.229 * (↑N * c) - 1
  rw [smul_eq_mul, inv_mul_le_iff₀ p] at w
  --> w : … - … ≤ (y - L) / (L + 200) * (3 * ↑N + 1 / 7.229 * (↑N * c) - 1)
  simp only [zero_add, zero_mul, add_zero, sub_self, exp_zero, div_mul_cancel₀ _ (show L+200 ≠ 0 by positivity), add_sub_cancel, sub_le_iff_le_add'] at v w
  --> v : … ≤ partitionFunction N y
  --> w : rexp (P * y ^ 3 - P * L ^ 3) ≤ 1 + (y - L) / (L + 200) * (3 * ↑N + 1 / 7.229 * (↑N * c) - 1)
  refine le_trans (le_of_eq ?_) (mul_le_mul_of_nonneg_right ((mul_le_mul_of_nonneg_right w Z0).trans v) (exp_pos _).le)
  --> ⊢ … = rexp (P * y ^ 3 - P * L ^ 3) * partitionFunction N L * rexp (-(P * y ^ 3))
  simp only [exp_neg, exp_sub]; /-> ⊢ partitionFunction N L * (rexp (P * L ^ 3))⁻¹ = rexp (P * y ^ 3) / rexp (P * L ^ 3) * partitionFunction N L * (rexp (P * y ^ 3))⁻¹ -/ field_simp
end
end
end PartVir

section PartPre
open MeasureTheory Finset Real Filter
open scoped ENNReal Topology
noncomputable section
section
variable {a b : ℝ}
lemma bm1 (ha : 0 < a) (hb : 0 < b) {A B C : Set ℝ} (cA : Convex ℝ A) (cB : Convex ℝ B) (nA : A.Nonempty) (nB : B.Nonempty)
    (h : ∀ x ∈ A, ∀ y ∈ B, a*x+b*y ∈ C) : .ofReal a*volume A+.ofReal b*volume B ≤ volume C := by
  grw [Real.volume_le_diam A, Real.volume_le_diam B]
  --> ⊢ ENNReal.ofReal a * Metric.ediam A + ENNReal.ofReal b * Metric.ediam B ≤ volume C
  simp only [Metric.ediam, ENNReal.mul_iSup]
  --> ⊢ (⨆ i ∈ A, ⨆ i_1 ∈ A, ENNReal.ofReal a * edist i i_1) + ⨆ i ∈ B, ⨆ i_1 ∈ B, ENNReal.ofReal b * edist i i_1 ≤ volume C
  refine ENNReal.biSup_add_biSup_le nA nB fun x hx y hy => ENNReal.biSup_add_biSup_le nA nB fun u hu v hv => ?_
  --> x : ℝ;  hx : x ∈ A;  y : ℝ;  hy : y ∈ B;  u : ℝ;  hu : u ∈ A;  v : ℝ;  hv : v ∈ B
  --> ⊢ ENNReal.ofReal a * edist x u + ENNReal.ofReal b * edist y v ≤ volume C
  have c := ((cA.smul a).add (cB.smul b)).ordConnected.out
    (Set.add_mem_add (Set.smul_mem_smul_set (min_rec' (· ∈ A) hx hu)) (Set.smul_mem_smul_set (min_rec' (· ∈ B) hy hv)))
    (Set.add_mem_add (Set.smul_mem_smul_set (max_rec' (· ∈ A) hx hu)) (Set.smul_mem_smul_set (max_rec' (· ∈ B) hy hv)))
  --> c : Set.Icc (a • min x u + b • min y v) (a • max x u + b • max y v) ⊆ a • A + b • B
  refine le_trans (le_of_eq ?_) (measure_mono (c.trans ?_))
  --> ⊢ … = volume (Set.Icc (a • min x u + b • min y v) (a • max x u + b • max y v))
  · rw [volume_Icc, edist_dist, edist_dist, ← ENNReal.ofReal_mul ha.le, ← ENNReal.ofReal_mul hb.le, ← ENNReal.ofReal_add (by positivity) (by positivity), Real.dist_eq, Real.dist_eq, ← max_sub_min_eq_abs', ← max_sub_min_eq_abs']
    --> ⊢ ENNReal.ofReal (a * (max x u - min x u) + b * (max y v - min y v)) = ENNReal.ofReal (a • max x u + b • max y v - (a • min x u + b • min y v))
    congr 1; simp only [smul_eq_mul]; /-> ⊢ a * (max x u - min x u) + b * (max y v - min y v) = a * max x u + b * max y v - (a * min x u + b * min y v) -/ ring
  --> ⊢ a • A + b • B ⊆ C
  · rintro _ ⟨_,⟨x,hx,rfl⟩,_,⟨y,hy,rfl⟩,rfl⟩; /-> hx✝ : x✝ ∈ A;  hy✝ : y✝ ∈ B;  c : Set.Icc (a • min x✝ u + b • min y✝ v) (a • max x✝ u + b • max y✝ v) ⊆ a • A + b • B  ⊢ (fun x1 x2 => x1 + x2) ((fun x => a • x) x) ((fun x => b • x) y) ∈ C -/ exact h x hx y hy
lemma cake {f : ℝ → ℝ≥0∞} (m : Measurable f) {c : ℝ≥0∞} (c0 : c ≠ 0) (c1 : c ≠ ⊤) : ∫⁻ x, f x = c*∫⁻ t in Set.Ioi (0:ℝ), volume {x | .ofReal t*c < f x} := by
  have M : MeasurableSet {p : ℝ × ℝ | .ofReal p.1*c < f p.2} := measurableSet_lt (by fun_prop) (by fun_prop)
  have := (Measure.prod_apply (μ := volume.restrict (Set.Ioi 0)) (ν := volume) M).symm.trans (Measure.prod_apply_symm M)
  --> this : ∫⁻ (x : ℝ) in Set.Ioi 0, volume (Prod.mk x ⁻¹' {p | ENNReal.ofReal p.1 * c < f p.2}) = ∫⁻ (y : ℝ), (volume.restrict (Set.Ioi 0)) ((fun x => (x, y)) ⁻¹' {p | ENNReal.ofReal p.1 * c < f p.2})
  simp only [Set.preimage_setOf_eq] at this
  --> this : ∫⁻ (x : ℝ) in Set.Ioi 0, volume {a | ENNReal.ofReal x * c < f a} = ∫⁻ (y : ℝ), (volume.restrict (Set.Ioi 0)) {a | ENNReal.ofReal a * c < f y}
  rw [this, ← lintegral_const_mul' _ _ c1]
  --> ⊢ ∫⁻ (x : ℝ), f x = ∫⁻ (a : ℝ), c * (volume.restrict (Set.Ioi 0)) {a_1 | ENNReal.ofReal a_1 * c < f a}
  refine lintegral_congr fun x => (ENNReal.mul_div_cancel c0 c1).symm.trans ?_
  --> x : ℝ  ⊢ c * (f x / c) = c * (volume.restrict (Set.Ioi 0)) {a | ENNReal.ofReal a * c < f x}
  simp only [← ENNReal.lt_div_iff_mul_lt (.inl c0) (.inl c1)]
  --> ⊢ c * (f x / c) = c * (volume.restrict (Set.Ioi 0)) {a | ENNReal.ofReal a < f x / c}
  congr 1; rw [Measure.restrict_apply' measurableSet_Ioi]
  --> ⊢ f x / c = volume ({a | ENNReal.ofReal a < f x / c} ∩ Set.Ioi 0)
  generalize f x/c = r
  --> r : ℝ≥0∞  ⊢ r = volume ({a | ENNReal.ofReal a < r} ∩ Set.Ioi 0)
  by_cases h : r = ⊤; /-> h : r = ∞ -/ simp [h]
  --> h : ¬r = ∞
  trans volume (Set.Ioo 0 r.toReal); /-> ⊢ r = volume (Set.Ioo 0 r.toReal) -/ simp [h]
  --> ⊢ volume (Set.Ioo 0 r.toReal) = volume ({a | ENNReal.ofReal a < r} ∩ Set.Ioi 0)
  congr 1; ext t
  --> t : ℝ  ⊢ t ∈ Set.Ioo 0 r.toReal ↔ t ∈ {a | ENNReal.ofReal a < r} ∩ Set.Ioi 0
  exact (and_congr_right fun p => (ENNReal.ofReal_lt_iff_lt_toReal (le_of_lt p) h).symm).trans and_comm
lemma amgm (ha : 0 < a) (hb : 0 < b) (ab : a+b = 1) (x y : ℝ≥0∞) : x^a*y^b ≤ .ofReal a*x+.ofReal b*y := by
  simpa [ENNReal.rpow_rpow_inv, ha.ne', hb.ne', ENNReal.ofReal_inv_of_pos, ha, hb, ENNReal.div_eq_inv_mul] using ENNReal.young_inequality (x^a) (y^b) (Real.HolderConjugate.inv_inv ha hb ab)
lemma pl0 (ha : 0 < a) (hb : 0 < b) (ab : a+b = 1) {f g h : ℝ → ℝ≥0∞} (mf : Measurable f) (mg : Measurable g) (mh : Measurable h)
    (qf : ∀ t, Convex ℝ {x | t < f x}) (qg : ∀ t, Convex ℝ {x | t < g x}) (c1 : iSup f ≠ ⊤) (d1 : iSup g ≠ ⊤)
    (H : ∀ x y, f x^a*g y^b ≤ h (a*x+b*y)) : (∫⁻ x, f x)^a*(∫⁻ x, g x)^b ≤ ∫⁻ x, h x := by
  by_cases c0 : iSup f = 0; /-> c0 : iSup f = 0 -/ simp [ENNReal.iSup_eq_zero.1 c0, ha]
  --> c0 : ¬iSup f = 0
  by_cases d0 : iSup g = 0; /-> d0 : iSup g = 0 -/ simp [ENNReal.iSup_eq_zero.1 d0, hb]
  --> d0 : ¬iSup g = 0
  rw [cake mf c0 c1, cake mg d0 d1, cake mh (c := iSup f^a*iSup g^b) (by simp [-ENNReal.iSup_eq_zero, c0, d0, c1, d1]) (by finiteness),
    ENNReal.mul_rpow_of_nonneg _ _ ha.le, ENNReal.mul_rpow_of_nonneg _ _ hb.le, mul_mul_mul_comm]
  --> ⊢ iSup f ^ a * iSup g ^ b * ((∫⁻ (t : ℝ) in Set.Ioi 0, volume {x | ENNReal.ofReal t * iSup f < f x}) ^ a * (∫⁻ (t : ℝ) in Set.Ioi 0, volume {x | ENNReal.ofReal t * iSup g < g x}) ^ b) ≤ iSup f ^ a * iSup g ^ b * ∫⁻ (t : ℝ) in Set.Ioi 0, volume {x | ENNReal.ofReal t * (iSup f ^ a * iSup g ^ b) < h x}
  gcongr _*?_
  --> ⊢ (∫⁻ (t : ℝ) in Set.Ioi 0, volume {x | ENNReal.ofReal t * iSup f < f x}) ^ a * (∫⁻ (t : ℝ) in Set.Ioi 0, volume {x | ENNReal.ofReal t * iSup g < g x}) ^ b ≤ ∫⁻ (t : ℝ) in Set.Ioi 0, volume {x | ENNReal.ofReal t * (iSup f ^ a * iSup g ^ b) < h x}
  grw [amgm ha hb ab (∫⁻ _ in _, _), lintegral_const_mul_le, lintegral_const_mul_le, le_lintegral_add]
  --> ⊢ ∫⁻ (a_1 : ℝ) in Set.Ioi 0, ENNReal.ofReal a * volume {x | ENNReal.ofReal a_1 * iSup f < f x} + ENNReal.ofReal b * volume {x | ENNReal.ofReal a_1 * iSup g < g x} ≤ …
  refine lintegral_mono fun t => ?_
  --> t : ℝ
  --> ⊢ ENNReal.ofReal a * volume {x | ENNReal.ofReal t * iSup f < f x} + ENNReal.ofReal b * volume {x | ENNReal.ofReal t * iSup g < g x} ≤ …
  generalize ENNReal.ofReal t = t
  --> t : ℝ≥0∞
  --> ⊢ ENNReal.ofReal a * volume {x | t * iSup f < f x} + ENNReal.ofReal b * volume {x | t * iSup g < g x} ≤ volume {x | t * (iSup f ^ a * iSup g ^ b) < h x}
  rcases le_or_gt 1 t with k|k
  --> k : 1 ≤ t
  · have (f : ℝ → ℝ≥0∞) x : ¬ t*iSup f < f x := ((le_iSup f x).trans (le_mul_of_one_le_left' k)).not_gt
    simp [this]
  --> k : t < 1
  refine bm1 ha hb (qf _) (qg _) (show ∃ x, t*iSup f < f x from lt_iSup_iff.1 ?_) (show ∃ x, t*iSup g < g x from lt_iSup_iff.1 ?_) fun x hx y hy => lt_of_lt_of_le ?_ (H x y)
  --> ⊢ t * iSup f < iSup f
  · simpa using (ENNReal.mul_lt_mul_iff_left c0 c1).2 k
  --> ⊢ t * iSup g < iSup g
  · simpa using (ENNReal.mul_lt_mul_iff_left d0 d1).2 k
  --> x : ℝ;  hx : x ∈ {x | t * iSup f < f x};  y : ℝ;  hy : y ∈ {x | t * iSup g < g x}
  --> ⊢ t * (iSup f ^ a * iSup g ^ b) < f x ^ a * g y ^ b
  refine lt_of_eq_of_lt ?_ (ENNReal.mul_lt_mul (ENNReal.rpow_lt_rpow hx ha) (ENNReal.rpow_lt_rpow hy hb))
  --> ⊢ t * (iSup f ^ a * iSup g ^ b) = (t * iSup f) ^ a * (t * iSup g) ^ b
  rw [ENNReal.mul_rpow_of_nonneg _ _ ha.le, ENNReal.mul_rpow_of_nonneg _ _ hb.le, mul_mul_mul_comm, ← ENNReal.rpow_add_of_nonneg _ _ ha.le hb.le, ab, ENNReal.rpow_one]
lemma minle (ha : 0 < a) (hb : 0 < b) (ab : a+b = 1) (t : ℝ≥0∞) : t^a*t^b = t := by
  rw [← ENNReal.rpow_add_of_nonneg _ _ ha.le hb.le, ab, ENNReal.rpow_one]
def LC {E : Type} [AddCommGroup E] [Module ℝ E] (f : E → ℝ≥0∞) := ∀ a b : ℝ, 0 < a → 0 < b → a+b = 1 → ∀ x y, f x^a*f y^b ≤ f (a•x+b•y)
lemma pl1 (ha : 0 < a) (hb : 0 < b) (ab : a+b = 1) {f g h : ℝ → ℝ≥0∞} (mf : Measurable f) (mg : Measurable g) (mh : Measurable h)
    (qf : LC f) (qg : LC g) (H : ∀ x y, f x^a*g y^b ≤ h (a*x+b*y)) : (∫⁻ x, f x)^a*(∫⁻ x, g x)^b ≤ ∫⁻ x, h x := by
  have e {f : ℝ → ℝ≥0∞} {a : ℝ} (m : Measurable f) (ha : 0 < a) : (∫⁻ x, f x)^a = ⨆ n : ℕ, (∫⁻ x, min (f x) n)^a := by
    refine Eq.trans ?_ ((ENNReal.orderIsoRpow a ha).map_iSup _)
    --> ⊢ (∫⁻ (x : ℝ), f x) ^ a = (ENNReal.orderIsoRpow a ha) (⨆ i, ∫⁻ (x : ℝ), min (f x) ↑i)
    rw [← lintegral_iSup (by fun_prop) fun _ _ _ _ => by dsimp only; /-> x✝³ x✝² : ℕ;  x✝¹ : x✝³ ≤ x✝²  ⊢ min (f x✝) ↑x✝³ ≤ min (f x✝) ↑x✝² -/ gcongr]
    --> ⊢ (∫⁻ (x : ℝ), f x) ^ a = (ENNReal.orderIsoRpow a ha) (∫⁻ (a : ℝ), ⨆ n, min (f a) ↑n)
    simp [← inf_iSup_eq, ENNReal.iSup_natCast]
  have q {f : ℝ → ℝ≥0∞} (l : LC f) (n t) : Convex ℝ {x | t < min (f x) n} := convex_iff_forall_pos.2 fun x hx y hy a b ha hb ab => by
    --> ha✝ : 0 < a✝;  hb✝ : 0 < b✝;  ab✝ : a✝ + b✝ = 1;  mf : Measurable f✝;  qf : LC f✝
    --> H : ∀ (x y : ℝ), f✝ x ^ a✝ * g y ^ b✝ ≤ h (a✝ * x + b✝ * y);  l : LC f;  n t : ℝ≥0∞;  x : ℝ
    --> hx : x ∈ {x | t < min (f x) n};  y : ℝ;  hy : y ∈ {x | t < min (f x) n}
    --> ⊢ a • x + b • y ∈ {x | t < min (f x) n}
    simp only [Set.mem_setOf_eq, lt_min_iff] at hx hy
    --> hx : t < f x ∧ t < n;  hy : t < f y ∧ t < n
    refine lt_min (lt_of_lt_of_le ?_ (l a b ha hb ab x y)) hx.2
    --> ⊢ t < f x ^ a * f y ^ b
    rw [← minle ha hb ab t]; /-> ⊢ t ^ a * t ^ b < f x ^ a * f y ^ b -/ exact ENNReal.mul_lt_mul (ENNReal.rpow_lt_rpow hx.1 ha) (ENNReal.rpow_lt_rpow hy.1 hb)
  have r (f : ℝ → ℝ≥0∞) (n : ℕ) : ⨆ x, min (f x) n ≠ ⊤ := ne_top_of_le_ne_top (ENNReal.natCast_ne_top n) (by simp)
  rw [e mf ha, e mg hb]
  --> ⊢ (⨆ n, (∫⁻ (x : ℝ), min (f x) ↑n) ^ a) * ⨆ n, (∫⁻ (x : ℝ), min (g x) ↑n) ^ b ≤ ∫⁻ (x : ℝ), h x
  simp only [ENNReal.iSup_mul, ENNReal.mul_iSup, iSup_le_iff]
  --> ⊢ ∀ (i i_1 : ℕ), (∫⁻ (x : ℝ), min (f x) ↑i_1) ^ a * (∫⁻ (x : ℝ), min (g x) ↑i) ^ b ≤ ∫⁻ (x : ℝ), h x
  refine fun n m => pl0 ha hb ab (by fun_prop) (by fun_prop) mh (q qf _) (q qg _) (r _ _) (r _ _) fun x y => le_trans ?_ (H x y)
  --> n m : ℕ;  x y : ℝ  ⊢ min (f x) ↑m ^ a * min (g y) ↑n ^ b ≤ f x ^ a * g y ^ b
  gcongr <;> simp
variable {ι : Type} [Fintype ι] [DecidableEq ι]
lemma prek {F : ℝ → (ι → ℝ) → ℝ≥0∞} (m : ∀ y, Measurable (F y)) (l : LC fun p : ℝ × (ι → ℝ) => F p.1 p.2) : LC fun y => ∫⁻ z, F y z := by
  have (S : Finset ι) : LC fun p : ℝ × (ι → ℝ) => lmarginal (fun _ => volume) S (F p.1) p.2 := by
    induction S using Finset.induction with
    --> ⊢ LC fun p => (∫⋯∫⁻_∅, F p.1 ∂fun x => volume) p.2
    | empty => simpa
    | insert i S n ih =>
      --> i : ι;  n : i ∉ S;  ih : LC fun p => (∫⋯∫⁻_S, F p.1 ∂fun x => volume) p.2
      --> ⊢ LC fun p => (∫⋯∫⁻_insert i S, F p.1 ∂fun x => volume) p.2
      have k a b ha hb ab (p q : ℝ × (ι → ℝ)) (x y : ℝ) := (ih a b ha hb ab (p.1, Function.update p.2 i x) (q.1, Function.update q.2 i y)).trans_eq
        (c := lmarginal (fun _ => volume) S (F (a•p+b•q).1) (Function.update (a•p+b•q).2 i (a*x+b*y))) (by
          --> a b : ℝ;  ha : 0 < a;  hb : 0 < b;  ab : a + b = 1;  p q : ℝ × (ι → ℝ);  x y : ℝ
          --> ⊢ (fun p => (∫⋯∫⁻_S, F p.1 ∂fun x => volume) p.2) (a • (p.1, Function.update p.2 i x) + b • (q.1, Function.update q.2 i y)) = (∫⋯∫⁻_S, F (a • p + b • q).1 ∂fun x => volume) (Function.update (a • p + b • q).2 i (a * x + b * y))
          dsimp; congr 1; ext j; /-> j : ι  ⊢ (a • Function.update p.2 i x + b • Function.update q.2 i y) j = Function.update (a • p.2 + b • q.2) i (a * x + b * y) j -/ by_cases h : j = i <;> simp [h])
      --> k : ∀ (a b : ℝ), 0 < a → 0 < b → a + b = 1 → ∀ (p q : ℝ × (ι → ℝ)) (x y : ℝ), (fun p => (∫⋯∫⁻_S, F p.1 ∂fun x => volume) p.2) (p.1, Function.update p.2 i x) ^ a * (fun p => (∫⋯∫⁻_S, F p.1 ∂fun x => volume) p.2) (q.1, Function.update q.2 i y) ^ b ≤ (∫⋯∫⁻_S, F (a • p + b • q).1 ∂fun x => volume) (Function.update (a • p + b • q).2 i (a * x + b * y))
      intro a b ha hb ab p q
      --> a b : ℝ;  ha : 0 < a;  hb : 0 < b;  ab : a + b = 1;  p q : ℝ × (ι → ℝ)
      --> ⊢ (fun p => …) p ^ a * (fun p => (∫⋯∫⁻_insert i S, F p.1 ∂fun x => volume) p.2) q ^ b ≤ (fun p => (∫⋯∫⁻_insert i S, F p.1 ∂fun x => volume) p.2) (a • p + b • q)
      simp only [lmarginal_insert _ (m _) n]
      --> ⊢ (∫⁻ (xᵢ : ℝ), (∫⋯∫⁻_S, F p.1 ∂fun x => volume) (Function.update p.2 i xᵢ) ∂volume) ^ a * (∫⁻ (xᵢ : ℝ), (∫⋯∫⁻_S, F q.1 ∂fun x => volume) (Function.update q.2 i xᵢ) ∂volume) ^ b ≤ ∫⁻ (xᵢ : ℝ), (∫⋯∫⁻_S, F (a • p + b • q).1 ∂fun x => volume) (Function.update (a • p + b • q).2 i xᵢ) ∂volume
      have M y z := ((m y).lmarginal (fun _ => volume) (s := S)).comp (measurable_update z (a := i))
      --> M : ∀ (y : ℝ) (z : ι → ℝ), Measurable ((∫⋯∫⁻_S, F y ∂fun x => volume) ∘ Function.update z i)
      refine pl1 ha hb ab (M _ _) (M _ _) (M _ _) ?_ ?_ (k a b ha hb ab p q) <;> intro a b ha hb ab
      --> ha✝ : 0 < a✝;  hb✝ : 0 < b✝;  ab✝ : a✝ + b✝ = 1
      --> ⊢ ∀ (x y : ℝ), (fun xᵢ => …) x ^ a * (fun xᵢ => (∫⋯∫⁻_S, F p.1 ∂fun x => volume) (Function.update p.2 i xᵢ)) y ^ b ≤ (fun xᵢ => (∫⋯∫⁻_S, F p.1 ∂fun x => volume) (Function.update p.2 i xᵢ)) (a • x + b • y)
      · simpa only [Convex.combo_self ab, smul_eq_mul] using k a b ha hb ab p p
      --> ha✝ : 0 < a✝;  hb✝ : 0 < b✝;  ab✝ : a✝ + b✝ = 1
      --> ⊢ ∀ (x y : ℝ), (fun xᵢ => …) x ^ a * (fun xᵢ => (∫⋯∫⁻_S, F q.1 ∂fun x => volume) (Function.update q.2 i xᵢ)) y ^ b ≤ (fun xᵢ => (∫⋯∫⁻_S, F q.1 ∂fun x => volume) (Function.update q.2 i xᵢ)) (a • x + b • y)
      · simpa only [Convex.combo_self ab, smul_eq_mul] using k a b ha hb ab q q
  --> this : ∀ (S : Finset ι), LC fun p => (∫⋯∫⁻_S, F p.1 ∂fun x => volume) p.2
  intro a b ha hb ab x y
  --> a b : ℝ;  ha : 0 < a;  hb : 0 < b;  ab : a + b = 1;  x y : ℝ
  --> ⊢ (fun y => ∫⁻ (z : ι → ℝ), F y z) x ^ a * (fun y => ∫⁻ (z : ι → ℝ), F y z) y ^ b ≤ (fun y => ∫⁻ (z : ι → ℝ), F y z) (a • x + b • y)
  simpa [volume_pi] using this univ a b ha hb ab (x,0) (y,0)
def ee (x : ℝ) : ℝ≥0∞ := .ofReal (exp x)
@[fun_prop] lemma ee_m : Measurable ee := by unfold ee; fun_prop
lemma ee_add (x y) : ee (x+y) = ee x*ee y := by simp [ee, exp_add, ENNReal.ofReal_mul, exp_nonneg]
lemma ee_le {x y} : ee x ≤ ee y ↔ x ≤ y := by simp [ee, exp_nonneg]
lemma ee_pow (x a : ℝ) : ee x^a = ee (a*x) := by rw [ee, ee, ENNReal.ofReal_rpow_of_pos (exp_pos _), mul_comm, exp_mul]
lemma ee0 : ee 0 = 1 := by simp [ee]
def wall (y : ℝ) : ℝ≥0∞ := if -1 ≤ y then 1 else 0
@[fun_prop] lemma wall_m : Measurable wall := .ite measurableSet_Ici measurable_const measurable_const
structure Pot (V : ℝ → ℝ) : Prop where
  c : Continuous V
  cx : ConvexOn ℝ .univ V
  nn : ∀ y, 0 ≤ V y
  z : V 0 = 0
  k : ∀ l : ℝ, ∃ a : ℝ, 0 ≤ a ∧ ∫⁻ y, (ee (a*y-V y)-wall y)*ee (-l*y) ≤ ∫⁻ y in Set.Icc (-1) 0, (wall y-ee (a*y-V y))*ee (-l*y)
variable {V : ℝ → ℝ}
lemma oneD (P : Pot V) {f : ℝ → ℝ≥0∞} (m : Measurable f) (l : LC f) (p : ∀ y, f y ≠ 0) : ∃ a, ∫⁻ y, ee (a*y-V y)*f y ≤ ∫⁻ y, wall y*f y := by
  by_cases! h : ∃ x, f x = ⊤
  --> h : ∃ x, f x = ∞
  · obtain ⟨x,h⟩ := h
    --> x : ℝ;  h : f x = ∞
    have (y : ℝ) : f y = ⊤ := by
      have := l (1/2) (1/2) (by simp) (by simp) (by norm_num) x (2*y-x)
      --> this : f x ^ (1 / 2) * f (2 * y - x) ^ (1 / 2) ≤ f ((1 / 2) • x + (1 / 2) • (2 * y - x))
      rw [show (1/2:ℝ)•x+(1/2:ℝ)•(2*y-x) = y by simp only [smul_eq_mul]; ring] at this
      --> this : f x ^ (1 / 2) * f (2 * y - x) ^ (1 / 2) ≤ f y
      simpa [h, p] using this
    refine ⟨0, le_trans ?_ (setLIntegral_le_lintegral (Set.Ici (-1)) _)⟩
    --> ⊢ ∫⁻ (y : ℝ), ee (0 * y - V y) * f y ≤ ∫⁻ (x : ℝ) in Set.Ici (-1), wall x * f x
    rw [setLIntegral_congr_fun measurableSet_Ici (g := fun _ => ⊤) fun y (h : -1 ≤ y) => by simp [wall, h, this]]; /-> ⊢ ∫⁻ (y : ℝ), ee (0 * y - V y) * f y ≤ ∫⁻ (x : ℝ) in Set.Ici (-1), ∞ -/ simp
  --> h : ∀ (x : ℝ), f x ≠ ∞
  have (y : ℝ) : ∃ u, f y = ee u := ⟨log (f y).toReal, by rw [ee, exp_log (ENNReal.toReal_pos (p y) (h y)), ENNReal.ofReal_toReal (h y)]⟩
  choose u hu using this
  --> u : ℝ → ℝ;  hu : ∀ (y : ℝ), f y = ee (u y)
  have c : ConcaveOn ℝ .univ u := concaveOn_iff_forall_pos.2 ⟨convex_univ, fun x _ y _ a b ha hb ab => by simpa [hu, ee_pow, ← ee_add, ee_le] using l a b ha hb ab x y⟩
  have s {x y z : ℝ} (h : x ≤ y) (k : y ≤ z) : (z-y)*u x+(y-x)*u z ≤ (z-x)*u y := by
    rcases h.eq_or_lt with rfl|h; /-> h : x ≤ x;  k : x ≤ z  ⊢ (z - x) * u x + (x - x) * u z ≤ (z - x) * u x -/ simp
    --> h : x < y
    rcases k.eq_or_lt with rfl|k; /-> k : y ≤ y  ⊢ (y - y) * u x + (y - x) * u y ≤ (y - x) * u y -/ simp
    --> k : y < z
    have := c.neg.secant_mono_aux1 trivial trivial h k
    --> this : (z - x) * (-u) y ≤ (z - y) * (-u) x + (y - x) * (-u) z
    simp only [Pi.neg_apply] at this; /-> this : (z - x) * -u y ≤ (z - y) * -u x + (y - x) * -u z -/ linarith
  obtain ⟨a,a0,H⟩ := P.k (u (-1)-u 0)
  --> a : ℝ;  a0 : 0 ≤ a
  --> H : ∫⁻ (y : ℝ), (ee (a * y - V y) - wall y) * ee (-(u (-1) - u 0) * y) ≤ ∫⁻ (y : ℝ) in Set.Icc (-1) 0, (wall y - ee (a * y - V y)) * ee (-(u (-1) - u 0) * y)
  have H2 : ∫⁻ y, (ee (a*y-V y)-wall y)*f y ≤ ∫⁻ y, (wall y-ee (a*y-V y))*f y := by
    have H := mul_le_mul' H (le_refl (ee (u 0)))
    --> H : (∫⁻ (y : ℝ), …) * ee (u 0) ≤ (∫⁻ (y : ℝ) in Set.Icc (-1) 0, …) * ee (u 0)
    simp only [← lintegral_mul_const' (ee _) _ ENNReal.ofReal_ne_top, mul_assoc, ← ee_add] at H
    --> H : ∫⁻ (a_1 : ℝ), (ee (a * a_1 - V a_1) - wall a_1) * ee (-(u (-1) - u 0) * a_1 + u 0) ≤ ∫⁻ (a_1 : ℝ) in Set.Icc (-1) 0, (wall a_1 - ee (a * a_1 - V a_1)) * ee (-(u (-1) - u 0) * a_1 + u 0)
    refine (lintegral_mono fun y => ?_).trans (H.trans ((setLIntegral_mono' measurableSet_Icc fun y h => ?_).trans (setLIntegral_le_lintegral _ _))) <;> rw [hu]
    --> y : ℝ
    --> ⊢ (ee (a * y - V y) - wall y) * ee (u y) ≤ (ee (a * y - V y) - wall y) * ee (-(u (-1) - u 0) * y + u 0)
    · rcases le_total y (-1) with h|h; /-> h : y ≤ -1 -/ exact mul_le_mul' le_rfl (ee_le.2 (by linarith [s h (z := 0) (by simp)]))
      --> h : -1 ≤ y
      rcases le_total 0 y with k|k; /-> k : 0 ≤ y -/ exact mul_le_mul' le_rfl (ee_le.2 (by linarith [s (x := -1) (by simp) k]))
      --> k : y ≤ 0
      rw [wall, if_pos h, ← ee0, tsub_eq_zero_of_le (ee_le.2 (by nlinarith [P.nn y]))]; /-> ⊢ 0 * ee (u y) ≤ 0 * ee (-(u (-1) - u 0) * y + u 0) -/ simp
    --> y : ℝ;  h : y ∈ Set.Icc (-1) 0
    --> ⊢ (wall y - ee (a * y - V y)) * ee (-(u (-1) - u 0) * y + u 0) ≤ (wall y - ee (a * y - V y)) * ee (u y)
    exact mul_le_mul' le_rfl (ee_le.2 (by linarith [s h.1 h.2]))
  have := P.c.measurable
  --> this : Measurable V
  have H3 := add_le_add H2 (le_refl (∫⁻ y, min (ee (a*y-V y)) (wall y)*f y))
  --> H3 : (∫⁻ (y : ℝ), (ee (a * y - V y) - wall y) * f y) + ∫⁻ (y : ℝ), min (ee (a * y - V y)) (wall y) * f y ≤ (∫⁻ (y : ℝ), (wall y - ee (a * y - V y)) * f y) + ∫⁻ (y : ℝ), min (ee (a * y - V y)) (wall y) * f y
  rw [← lintegral_add_right _ (by fun_prop), ← lintegral_add_right _ (by fun_prop)] at H3
  --> H3 : ∫⁻ (a_1 : ℝ), (ee (a * a_1 - V a_1) - wall a_1) * f a_1 + min (ee (a * a_1 - V a_1)) (wall a_1) * f a_1 ≤ ∫⁻ (a_1 : ℝ), (wall a_1 - ee (a * a_1 - V a_1)) * f a_1 + min (ee (a * a_1 - V a_1)) (wall a_1) * f a_1
  simp only [← add_mul, tsub_add_min] at H3
  --> H3 : ∫⁻ (a_1 : ℝ), ee (a * a_1 - V a_1) * f a_1 ≤ ∫⁻ (a_1 : ℝ), (wall a_1 - ee (a * a_1 - V a_1) + …) * f a_1
  exact ⟨a, by simpa only [min_comm (ee _), tsub_add_min] using H3⟩
lemma swap1 (P : Pot V) {U : (ι → ℝ) → ℝ} (c : ConvexOn ℝ .univ U) (A : ι → ℝ) :
    ∃ a, ∫⁻ z, ee (a*A⬝ᵥz-V (A⬝ᵥz))*ee (-U z) ≤ ∫⁻ z, wall (A⬝ᵥz)*ee (-U z) := by
  by_cases h : A = 0; /-> h : A = 0 -/ simp [h, P.z, wall, ee0]
  --> h : ¬A = 0
  obtain ⟨i,h⟩ := Function.ne_iff.1 h
  --> i : ι;  h : A i ≠ 0 i
  obtain ⟨v,hv⟩ : ∃ v, A⬝ᵥv = 1 := ⟨Pi.single i (A i)⁻¹, by simpa using mul_inv_cancel₀ h⟩
  have mU := (continuousOn_univ.1 (c.continuousOn isOpen_univ)).measurable
  --> mU : Measurable U
  have mV := P.c.measurable
  --> mV : Measurable V
  have mA : Measurable fun z => A⬝ᵥz := by unfold dotProduct; /-> ⊢ Measurable fun z => ∑ i, A i * z i -/ fun_prop
  let f (y : ℝ) := ∫⁻ z, ee (-U (z+(y-A⬝ᵥz)•v))*ee (-π*(A⬝ᵥz)^2)
  have G : ∫⁻ y : ℝ, ee (-π*y^2) = 1 := by
    unfold ee; rw [← ofReal_integral_eq_lintegral_ofReal (integrable_exp_neg_mul_sq pi_pos) (.of_forall fun _ => exp_nonneg _), integral_gaussian]; /-> ⊢ ENNReal.ofReal √(π / π) = 1 -/ simp
  have e (g : ℝ → ℝ≥0∞) (m : Measurable g) : ∫⁻ y, g y*f y = ∫⁻ z, g (A⬝ᵥz)*ee (-U z) := by
    trans ∫⁻ z, ∫⁻ y, g (y+A⬝ᵥz)*(ee (-U (z+y•v))*ee (-π*(A⬝ᵥz)^2))
    --> ⊢ ∫⁻ (y : ℝ), g y * f y = ∫⁻ (z : ι → ℝ) (y : ℝ), g (y + A ⬝ᵥ z) * (ee (-U (z + y • v)) * ee (-π * (A ⬝ᵥ z) ^ 2))
    · rw [lintegral_congr fun y => (lintegral_const_mul (g y) (by fun_prop)).symm, lintegral_lintegral_swap (Measurable.aemeasurable (by fun_prop))]
      --> ⊢ ∫⁻ (y : ι → ℝ), ∫⁻ (x : ℝ), g x * (ee (-U (y + (x - A ⬝ᵥ y) • v)) * ee (-π * (A ⬝ᵥ y) ^ 2)) ∂volume = …
      refine lintegral_congr fun z => ?_
      --> z : ι → ℝ
      --> ⊢ ∫⁻ (x : ℝ), g x * (ee (-U (z + (x - A ⬝ᵥ z) • v)) * ee (-π * (A ⬝ᵥ z) ^ 2)) = ∫⁻ (y : ℝ), …
      rw [← lintegral_add_right_eq_self _ (A⬝ᵥz)]; /-> ⊢ ∫⁻ (x : ℝ), g (x + A ⬝ᵥ z) * (ee (-U (z + (x + A ⬝ᵥ z - A ⬝ᵥ z) • v)) * ee (-π * (A ⬝ᵥ z) ^ 2)) ∂volume = … -/ simp
    --> ⊢ ∫⁻ (z : ι → ℝ) (y : ℝ), g (y + A ⬝ᵥ z) * (ee (-U (z + y • v)) * ee (-π * (A ⬝ᵥ z) ^ 2)) = …
    trans ∫⁻ y, ∫⁻ z, g (A⬝ᵥz)*ee (-U z)*ee (-π*(y-A⬝ᵥz)^2)
    --> ⊢ … = ∫⁻ (y : ℝ) (z : ι → ℝ), g (A ⬝ᵥ z) * ee (-U z) * ee (-π * (y - A ⬝ᵥ z) ^ 2)
    all_goals rw [lintegral_lintegral_swap (Measurable.aemeasurable (by fun_prop))]; refine lintegral_congr fun y => ?_
    --> y : ℝ
    --> ⊢ ∫⁻ (x : ι → ℝ), g (y + A ⬝ᵥ x) * (ee (-U (x + y • v)) * ee (-π * (A ⬝ᵥ x) ^ 2)) = ∫⁻ (z : ι → ℝ), …
    · symm; rw [← lintegral_add_right_eq_self _ (y•v)]; /-> ⊢ ∫⁻ (x : ι → ℝ), g (A ⬝ᵥ (x + y • v)) * ee (-U (x + y • v)) * ee (-π * (y - A ⬝ᵥ (x + y • v)) ^ 2) ∂volume = … -/ simp [hv, mul_assoc, add_comm y]
    --> y : ι → ℝ  ⊢ ∫⁻ (x : ℝ), g (A ⬝ᵥ y) * ee (-U y) * ee (-π * (x - A ⬝ᵥ y) ^ 2) = g (A ⬝ᵥ y) * ee (-U y)
    · rw [lintegral_const_mul _ (by fun_prop), lintegral_sub_right_eq_self (fun y => ee (-π*y^2)), G, mul_one]
  obtain ⟨a,H⟩ := oneD P (f := f) (Measurable.lintegral_prod_right (by fun_prop)) (prek (by fun_prop) fun a b ha hb ab p q => by
    --> a b : ℝ;  ha : 0 < a;  hb : 0 < b;  ab : a + b = 1;  p q : ℝ × (ι → ℝ)
    --> ⊢ (fun p => ee (-U (p.2 + (p.1 - A ⬝ᵥ p.2) • v)) * ee (-π * (A ⬝ᵥ p.2) ^ 2)) p ^ a * (fun p => ee (-U (p.2 + (p.1 - A ⬝ᵥ p.2) • v)) * ee (-π * (A ⬝ᵥ p.2) ^ 2)) q ^ b ≤ (fun p => ee (-U (p.2 + (p.1 - A ⬝ᵥ p.2) • v)) * ee (-π * (A ⬝ᵥ p.2) ^ 2)) (a • p + b • q)
    have h1 := c.2 (x := p.2+(p.1-A⬝ᵥp.2)•v) trivial (y := q.2+(q.1-A⬝ᵥq.2)•v) trivial ha.le hb.le ab
    --> h1 : U (a • (p.2 + (p.1 - A ⬝ᵥ p.2) • v) + b • (q.2 + (q.1 - A ⬝ᵥ q.2) • v)) ≤ a • U (p.2 + (p.1 - A ⬝ᵥ p.2) • v) + b • U (q.2 + (q.1 - A ⬝ᵥ q.2) • v)
    have h2 := mul_le_mul_of_nonneg_left ((even_two.convexOn_pow (𝕜 := ℝ)).2 (x := A⬝ᵥp.2) trivial (y := A⬝ᵥq.2) trivial ha.le hb.le ab) pi_pos.le
    --> h2 : π * (fun x => x ^ 2) (a • (A ⬝ᵥ p.2) + b • (A ⬝ᵥ q.2)) ≤ π * (a • (fun x => x ^ 2) (A ⬝ᵥ p.2) + b • (fun x => x ^ 2) (A ⬝ᵥ q.2))
    rw [show a•(p.2+(p.1-A⬝ᵥp.2)•v)+b•(q.2+(q.1-A⬝ᵥq.2)•v) = a•p.2+b•q.2+(a*p.1+b*q.1-(a*A⬝ᵥp.2+b*A⬝ᵥq.2))•v by module] at h1
    --> h1 : U (a • p.2 + b • q.2 + (a * p.1 + b * q.1 - (a * A ⬝ᵥ p.2 + b * A ⬝ᵥ q.2)) • v) ≤ …
    simp [← ee_add, ee_pow, ee_le] at h1 h2 ⊢; linarith) fun y => by
      --> y : ℝ  ⊢ f y ≠ 0
      refine ((lintegral_pos_iff_support (by fun_prop)).2 ?_).ne'
      --> ⊢ 0 < volume (Function.support fun z => ee (-U (z + (y - A ⬝ᵥ z) • v)) * ee (-π * (A ⬝ᵥ z) ^ 2))
      simp [Function.support, ee, exp_pos, NeZero.ne]
  --> a : ℝ;  H : ∫⁻ (y : ℝ), ee (a * y - V y) * f y ≤ ∫⁻ (y : ℝ), wall y * f y
  exact ⟨a, by rwa [e _ (by fun_prop), e _ wall_m] at H⟩
lemma swaps (P : Pot V) {W : ℝ → ℝ} (cW : ConvexOn ℝ .univ W) (w : ∀ y, wall y ≤ ee (-W y)) {κ : Type} [DecidableEq κ] (A : κ → ι → ℝ) (S : Finset κ) {U : (ι → ℝ) → ℝ} (c : ConvexOn ℝ .univ U) :
    ∃ a, ∫⁻ z, ee (a⬝ᵥz-∑ b ∈ S, V (A b⬝ᵥz)-U z) ≤ ∫⁻ z, ee (-∑ b ∈ S, W (A b⬝ᵥz)-U z) := by
  have L {W : ℝ → ℝ} (c : ConvexOn ℝ .univ W) (A : ι → ℝ) : ConvexOn ℝ .univ fun z => W (A⬝ᵥz) :=
    ⟨convex_univ, fun x _ y _ a b ha hb ab => by simpa using c.2 (x := A⬝ᵥx) trivial (y := A⬝ᵥy) trivial ha hb ab⟩
  induction S using Finset.induction generalizing U with
  --> ⊢ ∃ a, ∫⁻ (z : ι → ℝ), ee (a ⬝ᵥ z - ∑ b ∈ ∅, V (A b ⬝ᵥ z) - U z) ≤ ∫⁻ (z : ι → ℝ), ee (-∑ b ∈ ∅, W (A b ⬝ᵥ z) - U z)
  | empty => exact ⟨0, by simp⟩
  | insert i S n ih =>
    --> i : κ;  n : i ∉ S
    --> ih : ∀ {U : (ι → ℝ) → ℝ}, ConvexOn ℝ Set.univ U → ∃ a, ∫⁻ (z : ι → ℝ), ee (a ⬝ᵥ z - ∑ b ∈ S, V (A b ⬝ᵥ z) - U z) ≤ ∫⁻ (z : ι → ℝ), ee (-∑ b ∈ S, W (A b ⬝ᵥ z) - U z)
    --> ⊢ ∃ a, ∫⁻ (z : ι → ℝ), ee (a ⬝ᵥ z - ∑ b ∈ insert i S, V (A b ⬝ᵥ z) - U z) ≤ ∫⁻ (z : ι → ℝ), ee (-∑ b ∈ insert i S, W (A b ⬝ᵥ z) - U z)
    obtain ⟨a,h⟩ := ih (c.add (L cW (A i)))
    --> a : ι → ℝ
    --> h : ∫⁻ (z : ι → ℝ), ee (a ⬝ᵥ z - ∑ b ∈ S, V (A b ⬝ᵥ z) - (U + fun z => W (A i ⬝ᵥ z)) z) ≤ ∫⁻ (z : ι → ℝ), ee (-∑ b ∈ S, W (A b ⬝ᵥ z) - (U + fun z => W (A i ⬝ᵥ z)) z)
    have cs := sum_induction (s := S) _ (ConvexOn ℝ .univ) (fun _ _ => ConvexOn.add) (convexOn_const 0 convex_univ) fun b _ => L P.cx (A b)
    --> cs : ConvexOn ℝ Set.univ (∑ x ∈ S, fun z => V (A x ⬝ᵥ z))
    obtain ⟨r,k⟩ := swap1 P ((c.add cs).add (L (convexOn_id convex_univ) (-a))) (A i)
    --> r : ℝ
    --> k : ∫⁻ (z : ι → ℝ), ee (r * A i ⬝ᵥ z - V (A i ⬝ᵥ z)) * ee (-((U + ∑ x ∈ S, fun z => V (A x ⬝ᵥ z)) + fun z => id (-a ⬝ᵥ z)) z) ≤ ∫⁻ (z : ι → ℝ), wall (A i ⬝ᵥ z) * ee (-((U + ∑ x ∈ S, fun z => V (A x ⬝ᵥ z)) + fun z => id (-a ⬝ᵥ z)) z)
    refine ⟨a+r•A i, (lintegral_mono fun z => ?_).trans (k.trans ((lintegral_mono fun z => (mul_le_mul' (w _) le_rfl).trans ?_).trans (h.trans (lintegral_mono fun z => ?_))))⟩
    --> z : ι → ℝ
    --> ⊢ ee ((a + r • A i) ⬝ᵥ z - ∑ b ∈ insert i S, V (A b ⬝ᵥ z) - U z) ≤ ee (r * A i ⬝ᵥ z - V (A i ⬝ᵥ z)) * ee (-((U + ∑ x ∈ S, fun z => V (A x ⬝ᵥ z)) + fun z => id (-a ⬝ᵥ z)) z)
    all_goals simp only [← ee_add, ee_le, sum_insert n, Pi.add_apply, Finset.sum_apply, id, add_dotProduct, neg_dotProduct, smul_dotProduct, smul_eq_mul]; linarith
open ProbabilityTheory
lemma law (A : ι → ℝ) : (Measure.pi fun _ : ι => gaussianReal 0 1).map (A⬝ᵥ·) = (gaussianReal 0 1).map (√(∑ i, A i^2)*·) := by
  refine Measure.ext_of_charFun (funext fun t => ?_)
  --> t : ℝ
  --> ⊢ charFun (Measure.map (fun x => A ⬝ᵥ x) …) t = charFun (Measure.map (fun x => √(∑ i, A i ^ 2) * x) (gaussianReal 0 1)) t
  rw [charFun_map_mul, charFun_apply_real, integral_map (by unfold dotProduct; exact Measurable.aemeasurable (by fun_prop)) (by fun_prop)]
  --> ⊢ (∫ (x : ι → ℝ), Complex.exp (↑t * ↑(A ⬝ᵥ x) * Complex.I) ∂Measure.pi fun x => gaussianReal 0 1) = charFun (gaussianReal 0 1) (√(∑ i, A i ^ 2) * t)
  trans ∏ i, charFun (gaussianReal 0 1) (t*A i)
  --> ⊢ … = ∏ i, charFun (gaussianReal 0 1) (t * A i)
  · simp only [charFun_apply_real]; rw [← integral_fintype_prod_eq_prod]
    --> ⊢ … = ∫ (x : ι → ℝ), ∏ i, Complex.exp (↑(t * A i) * ↑(x i) * Complex.I) ∂Measure.pi fun x => gaussianReal 0 1
    simp [← Complex.exp_sum, dotProduct, mul_sum, sum_mul, mul_assoc]
  --> ⊢ ∏ i, charFun (gaussianReal 0 1) (t * A i) = charFun (gaussianReal 0 1) (√(∑ i, A i ^ 2) * t)
  simp only [charFun_gaussianReal, ← Complex.exp_sum, ← Complex.ofReal_pow, mul_pow]
  --> ⊢ Complex.exp (∑ x, (↑(t * A x) * ↑0 * Complex.I - ↑↑1 * ↑(t ^ 2 * A x ^ 2) / 2)) = Complex.exp (↑(√(∑ i, A i ^ 2) * t) * ↑0 * Complex.I - ↑↑1 * ↑(√(∑ i, A i ^ 2) ^ 2 * t ^ 2) / 2)
  rw [sq_sqrt (by positivity)]; /-> ⊢ … = Complex.exp (… - ↑↑1 * ↑((∑ i, A i ^ 2) * t ^ 2) / 2) -/ simp [← sum_div, ← mul_sum, mul_comm _ ((t:ℂ)^2)]
def EV (V : ℝ → ℝ) (s e : ℝ) := 0 < s ∧ 0 ≤ e ∧ ∫⁻ y, .ofReal (V (s*y)) ∂gaussianReal 0 1 ≤ .ofReal e
lemma pi_dens : (Measure.pi fun _ : ι => gaussianReal 0 1) = volume.withDensity fun z => .ofReal (∏ i, gaussianPDFReal 0 1 (z i)) := by
  refine Measure.pi_eq fun s m => ?_
  --> s : ι → Set ℝ;  m : ∀ (i : ι), MeasurableSet (s i)
  --> ⊢ (ℙ.withDensity …) (Set.univ.pi s) = ∏ i, (gaussianReal 0 1) (s i)
  rw [withDensity_apply _ (.univ_pi m), volume_pi, Measure.restrict_pi_pi, ← ofReal_integral_eq_lintegral_ofReal (Integrable.fintype_prod fun _ => (integrable_gaussianPDFReal _ _).restrict)
    (.of_forall fun _ => prod_nonneg fun _ _ => gaussianPDFReal_nonneg ..), integral_fintype_prod_eq_prod, ENNReal.ofReal_prod_of_nonneg fun _ _ => integral_nonneg (gaussianPDFReal_nonneg _ _)]
  --> ⊢ ∏ i, ENNReal.ofReal (∫ (x : ℝ) in s i, gaussianPDFReal 0 1 x ∂ℙ) = ∏ i, (gaussianReal 0 1) (s i)
  simp only [gaussianReal_apply_eq_integral _ one_ne_zero]
lemma pdf1 (y) : gaussianPDFReal 0 1 y = exp (-y^2/2-log √(2*π)) := by
  rw [exp_sub, exp_log (by positivity), div_eq_inv_mul]; /-> ⊢ gaussianPDFReal 0 1 y = (√(2 * π))⁻¹ * rexp (-y ^ 2 / 2) -/ simp [gaussianPDFReal]
theorem polyvol (P : Pot V) {κ : Type} [DecidableEq κ] [Fintype κ] (A : κ → ι → ℝ) (s e : κ → ℝ) (hs : ∀ b, ∑ i, A b i^2 ≤ s b^2) (he : ∀ b, EV V (s b) (e b)) (M : ℝ) (M0 : 0 ≤ M) :
    ee (Fintype.card ι*(1/2+log √(2*π))-∑ b, e b) ≤ ∫⁻ z, ee (-(M*∑ b, max (-1-A b⬝ᵥz) 0)) := by
  obtain ⟨a,H⟩ := swaps P (W := fun y => M*max (-1-y) 0) ((((convexOn_const (-1) convex_univ).sub (concaveOn_id convex_univ)).sup (convexOn_const 0 convex_univ)).smul M0)
    (fun y => by unfold wall; split_ifs with h; rw [max_eq_right (by linarith)]; simp [ee0]; simp) A univ (convexOn_const 0 convex_univ)
  --> a : ι → ℝ
  --> H : ∫⁻ (z : ι → ℝ), ee (a ⬝ᵥ z - ∑ b, V (A b ⬝ᵥ z) - 0) ≤ ∫⁻ (z : ι → ℝ), ee (-∑ b, M * max (-1 - A b ⬝ᵥ z) 0 - 0)
  simp only [sub_zero, ← mul_sum] at H
  --> H : ∫⁻ (z : ι → ℝ), ee (a ⬝ᵥ z - ∑ b, V (A b ⬝ᵥ z)) ≤ ∫⁻ (z : ι → ℝ), ee (-(M * ∑ i, max (-1 - A i ⬝ᵥ z) 0))
  refine le_trans ?_ H
  --> ⊢ ee (↑(Fintype.card ι) * (1 / 2 + log √(2 * π)) - ∑ b, e b) ≤ ∫⁻ (z : ι → ℝ), ee (a ⬝ᵥ z - ∑ b, V (A b ⬝ᵥ z))
  let μ := Measure.pi fun _ : ι => gaussianReal 0 1
  have mV := P.c.measurable
  --> mV : Measurable V
  have h1 b : ∫⁻ z, .ofReal (V (A b⬝ᵥz)) ∂μ ≤ .ofReal (e b) := by
    rw [← lintegral_map (f := fun y => .ofReal (V y)) (by fun_prop) (by unfold dotProduct; fun_prop), law, lintegral_map (by fun_prop) (by fun_prop)]
    --> ⊢ ∫⁻ (a : ℝ), ENNReal.ofReal (V (√(∑ i, A b i ^ 2) * a)) ∂gaussianReal 0 1 ≤ ENNReal.ofReal (e b)
    have p := (he b).1
    --> p : 0 < s b
    refine (lintegral_mono fun y => ENNReal.ofReal_le_ofReal ?_).trans (he b).2.2
    --> y : ℝ  ⊢ V (√(∑ i, A b i ^ 2) * y) ≤ V (s b * y)
    refine (P.cx.le_on_segment (x := 0) (y := s b*y) trivial trivial ⟨1-√(∑ i, A b i^2)/s b, √(∑ i, A b i^2)/s b, sub_nonneg.2 ((div_le_one p).2 (sqrt_le_iff.2 ⟨p.le, hs b⟩)), by positivity, by simp, by simp; field_simp⟩).trans (by simp [P.z, P.nn])
  have m b : AEStronglyMeasurable (fun z => V (A b⬝ᵥz)) μ := Measurable.aestronglyMeasurable (by unfold dotProduct; /-> b : κ  ⊢ Measurable fun z => V (∑ i, A b i * z i) -/ fun_prop)
  have I1 b (_ : b ∈ univ) := (lintegral_ofReal_ne_top_iff_integrable (m b) (.of_forall fun _ => P.nn _)).1 ((h1 b).trans_lt ENNReal.ofReal_lt_top).ne
  --> I1 : ∀ b ∈ univ, Integrable (fun z => V (A b ⬝ᵥ z)) μ
  have h2 b (_ : b ∈ univ) : ∫ z, V (A b⬝ᵥz) ∂μ ≤ e b := by
    rw [integral_eq_lintegral_of_nonneg_ae (.of_forall fun _ => P.nn _) (m b)]; /-> ⊢ (∫⁻ (a : ι → ℝ), ENNReal.ofReal (V (A b ⬝ᵥ a)) ∂μ).toReal ≤ e b -/ exact ENNReal.toReal_le_of_le_ofReal (he b).2.1 (h1 b)
  have L2 : MemLp (fun y => y) 2 (gaussianReal 0 1) := memLp_id_gaussianReal 2
  let g i (y : ℝ) := a i*y+y^2/2+log √(2*π)
  have J1 i := (L2.integrable (by simp)).const_mul (a i)
  --> J1 : ∀ (i : ι), Integrable (fun x => a i * x) (gaussianReal 0 1)
  have J2 := L2.integrable_sq.div_const 2
  --> J2 : Integrable (fun x => x ^ 2 / 2) (gaussianReal 0 1)
  have I2 i (_ : i ∈ univ) : Integrable (fun z => g i (z i)) μ := integrable_comp_eval (i := i) (μ := fun _ : ι => gaussianReal 0 1) (f := g i) (((J1 i).add J2).add (integrable_const _))
  have h3 i : ∫ z, g i (z i) ∂μ = 1/2+log √(2*π) := by
    have := variance_fun_id_gaussianReal (μ := 0) (v := 1)
    --> this : Var[fun x => x; gaussianReal 0 1] = ↑1
    rw [variance_of_integral_eq_zero (by fun_prop) (by simp)] at this
    --> this : ∫ (ω : ℝ), ω ^ 2 ∂gaussianReal 0 1 = ↑1
    rw [integral_comp_eval (μ := fun _ : ι => gaussianReal 0 1) (f := g i) (by fun_prop), integral_add (by exact (J1 i).add J2) (integrable_const _), integral_add (J1 i) J2, integral_const_mul, integral_div, this]; /-> ⊢ a i * ∫ (a : ℝ), a ∂gaussianReal 0 1 + ↑1 / 2 + ∫ (a : ℝ), log √(2 * π) ∂gaussianReal 0 1 = 1 / 2 + log √(2 * π) -/ simp
  have I3 := integrable_finset_sum _ I1
  --> I3 : Integrable (fun a => ∑ i, V (A i ⬝ᵥ a)) μ
  have I4 := integrable_finset_sum _ I2
  --> I4 : Integrable (fun a => ∑ i, g i (a i)) μ
  refine (ee_le.2 ?_).trans ((jensen (I4.sub I3)).trans_eq ?_)
  --> ⊢ … - ∑ b, e b ≤ ∫ (x : ι → ℝ), ((fun a => ∑ i, g i (a i)) - fun a => ∑ i, V (A i ⬝ᵥ a)) x ∂μ
  · rw [integral_sub' I4 I3, integral_finset_sum _ I1, integral_finset_sum _ I2]
    --> ⊢ … ≤ ∑ i, ∫ (a : ι → ℝ), g i (a i) ∂μ - ∑ i, ∫ (a : ι → ℝ), V (A i ⬝ᵥ a) ∂μ
    simp only [h3, sum_const, card_univ, nsmul_eq_mul]; /-> ⊢ … ≤ ↑(Fintype.card ι) * (1 / 2 + log √(2 * π)) - ∑ i, ∫ (a : ι → ℝ), V (A i ⬝ᵥ a) ∂μ -/ linarith [sum_le_sum h2]
  --> ⊢ ∫⁻ (x : ι → ℝ), ENNReal.ofReal (rexp (((fun a => ∑ i, g i (a i)) - fun a => ∑ i, V (A i ⬝ᵥ a)) x)) ∂μ = …
  simp only [μ, Pi.sub_apply]
  --> ⊢ (∫⁻ (x : ι → ℝ), ENNReal.ofReal (rexp (∑ i, g i (x i) - ∑ i, V (A i ⬝ᵥ x))) ∂Measure.pi fun x => gaussianReal 0 1) = …
  rw [pi_dens, lintegral_withDensity_eq_lintegral_mul _ (by fun_prop) (by unfold dotProduct; /-> ⊢ Measurable fun x => ENNReal.ofReal (rexp (∑ i, g i (x i) - ∑ i, V (∑ i_1, A i i_1 * x i_1))) -/ fun_prop)]
  --> ⊢ ∫⁻ (a : ι → ℝ), ((fun z => ENNReal.ofReal (∏ i, gaussianPDFReal 0 1 (z i))) * fun x => …) a ∂ℙ = …
  refine lintegral_congr fun z => ?_
  --> z : ι → ℝ  ⊢ … z = ee (a ⬝ᵥ z - ∑ b, V (A b ⬝ᵥ z))
  simp only [Pi.mul_apply, pdf1, ← exp_sum, ← ee.eq_1, ← ee_add]
  --> ⊢ ee (∑ x, (-z x ^ 2 / 2 - log √(2 * π)) + (∑ i, g i (z i) - ∑ i, V (A i ⬝ᵥ z))) = ee (a ⬝ᵥ z - ∑ i, V (A i ⬝ᵥ z))
  rw [← add_sub_assoc, ← sum_add_distrib]; congr 2; /-> ⊢ ∑ x, (-z x ^ 2 / 2 - log √(2 * π) + g x (z x)) = a ⬝ᵥ z -/ exact sum_congr rfl fun _ _ => by simp only [g]; /-> x✝¹ : ι;  x✝ : x✝¹ ∈ univ  ⊢ -z x✝¹ ^ 2 / 2 - log √(2 * π) + (a x✝¹ * z x✝¹ + z x✝¹ ^ 2 / 2 + log √(2 * π)) = a x✝¹ * z x✝¹ -/ ring
lemma harden {U : (ι → ℝ) → ℝ} (m : Measurable U) (p : ∀ z, 0 ≤ U z) (fin : ∫⁻ z, ee (-U z) ≠ ⊤) {c} (h : ∀ M, 0 ≤ M → c ≤ ∫⁻ z, ee (-(M*U z))) : c ≤ volume {z | U z = 0} := by
  rw [← lintegral_indicator_one (measurableSet_eq_fun m measurable_const)]
  --> ⊢ c ≤ ∫⁻ (a : ι → ℝ), {x | U x = 0}.indicator 1 a ∂ℙ
  refine ge_of_tendsto (tendsto_lintegral_filter_of_dominated_convergence _ (.of_forall fun _ => by fun_prop) ?_ fin (.of_forall fun z => ?_)) ((eventually_ge_atTop 0).mono h)
  --> ⊢ ∀ᶠ (n : ℝ) in atTop, ∀ᵐ (a : ι → ℝ), ee (-(n * U a)) ≤ ee (-U a)
  · filter_upwards [eventually_ge_atTop 1] with M h; /-> M : ℝ;  h : 1 ≤ M  ⊢ ∀ᵐ (a : ι → ℝ), ee (-(M * U a)) ≤ ee (-U a) -/ exact .of_forall fun z => ee_le.2 (by nlinarith [p z])
  --> z : ι → ℝ  ⊢ Tendsto (fun n => ee (-(n * U z))) atTop (𝓝 ({x | U x = 0}.indicator 1 z))
  rcases (p z).eq_or_lt' with k|k; /-> k : U z = 0 -/ simp [k, ee0]
  --> k : 0 < U z
  simpa [k.ne', ee] using ENNReal.tendsto_ofReal (tendsto_exp_neg_atTop_nhds_zero.comp (tendsto_id.atTop_mul_const k))
end
end
end PartPre

section PartPotF
open MeasureTheory Finset Real Filter Numerics
open scoped ENNReal
noncomputable section
set_option maxRecDepth 100000
lemma cell (g : ℕ → ℝ) {y : ℝ} (h : g 0 ≤ y) {n} (k : y < g n) : ∃ i < n, g i ≤ y ∧ y < g (i+1) := by
  induction n with
  | zero => linarith
  | succ n ih =>
    rcases le_or_gt (g n) y with p|p; exact ⟨n, by simp, p, k⟩
    obtain ⟨i,a,b⟩ := ih p; exact ⟨i, by omega, b⟩
lemma riem (F : Facts) {f : ℝ → ℝ≥0∞} {b : ℕ → ℝ} (h : ∀ i y, yy i ≤ y → y ≤ yy (i+1) → f y ≤ .ofReal (b i))
    (k : ∀ y, 1000000 ≤ |y| → 1000000*|y| ≤ y^2 → f y ≤ ee (-0.002*y^2)) : ∫⁻ y, f y ≤ .ofReal (∑ i ∈ range nY, max (b i) 0*max (yy (i+1)-yy i) 0+0.00000000000000000001) := by
  have I i (_ : i ∈ range nY) : Integrable ((Set.Icc (yy i) (yy (i+1))).indicator fun _ => max (b i) 0) := continuous_const.integrableOn_Icc.integrable_indicator measurableSet_Icc
  --> I : ∀ i ∈ range nY, Integrable ((Set.Icc (yy i) (yy (i + 1))).indicator fun x => max (b i) 0) volume
  have I1 := integrable_finset_sum _ I
  --> I1 : Integrable (fun a => ∑ i ∈ range nY, (Set.Icc (yy i) (yy (i + 1))).indicator (fun x => max (b i) 0) a) volume
  have I2 := (integrable_exp_neg_mul_sq (b := 0.001) (by norm_num)).const_mul 1e-22
  --> I2 : Integrable (fun x => 1e-22 * rexp (-1e-3 * x ^ 2)) volume
  have p y i (_ : i ∈ range nY) : 0 ≤ (Set.Icc (yy i) (yy (i+1))).indicator (fun _ => max (b i) 0) y := Set.indicator_nonneg (by simp) _
  --> p : ∀ (y : ℝ), ∀ i ∈ range nY, 0 ≤ (Set.Icc (yy i) (yy (i + 1))).indicator (fun x => max (b i) 0) y
  refine (lintegral_mono fun y => ?_).trans ((ofReal_integral_eq_lintegral_ofReal (I1.add I2) (.of_forall fun y => add_nonneg (sum_nonneg (p y)) (by positivity))).ge.trans (ENNReal.ofReal_le_ofReal ?_))
  --> y : ℝ
  --> ⊢ f y ≤ ENNReal.ofReal (((fun a => ∑ i ∈ range nY, (Set.Icc (yy i) (yy (i + 1))).indicator (fun x => max (b i) 0) a) + fun x => 1e-22 * rexp (-1e-3 * x ^ 2)) y)
  · rcases le_or_gt 1000000 |y| with q|q
    --> q : 1000000 ≤ |y|
    · have r : 1000000*|y| ≤ y^2 := by rw [← sq_abs, sq]; /-> ⊢ 1000000 * |y| ≤ |y| * |y| -/ gcongr
      refine (k y q r).trans (ENNReal.ofReal_le_ofReal (le_add_of_nonneg_of_le (sum_nonneg (p y)) ?_))
      --> ⊢ rexp (-2e-3 * y ^ 2) ≤ (fun x => 1e-22 * rexp (-1e-3 * x ^ 2)) y
      rw [show -0.002*y^2 = -(0.001*y^2)+ -0.001*y^2 by ring, exp_add, exp_neg]
      --> ⊢ (rexp (1e-3 * y ^ 2))⁻¹ * rexp (-1e-3 * y ^ 2) ≤ (fun x => 1e-22 * rexp (-1e-3 * x ^ 2)) y
      refine mul_le_mul_of_nonneg_right (inv_le_of_inv_le₀ (by norm_num) ?_) (exp_nonneg _)
      --> ⊢ 1e-22⁻¹ ≤ rexp (1e-3 * y ^ 2)
      refine le_trans ?_ ((pow_div_factorial_le_exp 1000 (by simp) 10).trans (exp_le_exp.2 (by linarith))); /-> ⊢ 1e-22⁻¹ ≤ 1000 ^ 10 / ↑(Nat.factorial 10) -/ norm_num
    --> q : |y| < 1000000
    obtain ⟨i,a,c,d⟩ := cell yy (F.v3.1.trans_le (abs_lt.1 q).1.le) ((abs_lt.1 q).2.trans_eq F.v3.2.1.symm)
    --> i : ℕ;  a : i < nY;  c : yy i ≤ y;  d : y < yy (i + 1)
    refine (h i y c d.le).trans (ENNReal.ofReal_le_ofReal (le_add_of_le_of_nonneg (le_trans ?_ (single_le_sum (p y) (mem_range.2 a))) (by positivity)))
    --> ⊢ b i ≤ (Set.Icc (yy i) (yy (i + 1))).indicator (fun x => max (b i) 0) y
    simp [c, d.le]
  --> ⊢ ∫ (x : ℝ), ((fun a => ∑ i ∈ range nY, (Set.Icc (yy i) (yy (i + 1))).indicator (fun x => max (b i) 0) a) + fun x => 1e-22 * rexp (-1e-3 * x ^ 2)) x ≤ … + 1e-20
  rw [integral_add' I1 I2, integral_finset_sum _ I, integral_const_mul, integral_gaussian]
  --> ⊢ (∑ i ∈ range nY, ∫ (a : ℝ), …) + 1e-22 * √(π / 1e-3) ≤ …
  refine add_le_add (by simp [mul_comm]) ?_
  --> ⊢ 1e-22 * √(π / 1e-3) ≤ 1e-20
  have : √(π/0.001) ≤ 100 := by rw [sqrt_le_iff]; norm_num; /-> ⊢ π / (1 / 1000) ≤ 10000 -/ linarith [pi_le_four]
  linarith
def pot (y : ℝ) := ∑ j ∈ range nV, vc j*max (vs j*y-vk j) 0+0.02*max (y^2-16) 0
section
variable (F : Facts)
include F
lemma pot_lo {x y z} (h : x ≤ y) (k : y ≤ z) : vlo x z ≤ pot y := by
  unfold vlo pot; rw [← sq_abs y]; gcongr with j hj
  --> j : ℕ;  hj : j ∈ range nV  ⊢ 0 ≤ vc j
  · exact (F.v1 j (mem_range.1 hj)).1
  --> j : ℕ;  hj : j ∈ range nV  ⊢ min (vs j * x) (vs j * z) ≤ vs j * y
  · rw [min_le_iff]; /-> ⊢ vs j * x ≤ vs j * y ∨ vs j * z ≤ vs j * y -/ rcases le_total 0 (vs j) with p|p <;> [left; right] <;> nlinarith
  --> ⊢ max (max x (-z)) 0 ≤ |y|
  clear F; grind
lemma pot_hi {x y z} (h : x ≤ y) (k : y ≤ z) : pot y ≤ vhi x z := by
  unfold vhi pot; rw [← sq_abs y]; gcongr with j hj
  --> j : ℕ;  hj : j ∈ range nV  ⊢ 0 ≤ vc j
  · exact (F.v1 j (mem_range.1 hj)).1
  --> j : ℕ;  hj : j ∈ range nV  ⊢ vs j * y ≤ max (vs j * x) (vs j * z)
  · rw [le_max_iff]; /-> ⊢ vs j * y ≤ vs j * x ∨ vs j * y ≤ vs j * z -/ rcases le_total (vs j) 0 with p|p <;> [left; right] <;> nlinarith
  --> ⊢ |y| ≤ max (-x) z
  clear F; grind
lemma pot_nn (y) : 0 ≤ pot y ∧ 0.02*y^2-1 ≤ pot y := by
  have := sum_nonneg fun j h => mul_nonneg (F.v1 j (mem_range.1 h)).1 (le_max_right (vs j*y-vk j) 0)
  --> this : 0 ≤ ∑ i ∈ range nV, vc i * max (vs i * y - vk i) 0
  unfold pot; /-> ⊢ 0 ≤ ∑ j ∈ range nV, vc j * max (vs j * y - vk j) 0 + 2e-2 * max (y ^ 2 - 16) 0 ∧ 2e-2 * y ^ 2 - 1 ≤ ∑ j ∈ range nV, vc j * max (vs j * y - vk j) 0 + 2e-2 * max (y ^ 2 - 16) 0 -/ constructor <;> linarith [le_max_left (y^2-16) 0, le_max_right (y^2-16) 0]
lemma pot_up (y) : pot y ≤ 100*|y|+0.02*y^2 := by
  refine add_le_add ?_ (by gcongr; /-> ⊢ max (y ^ 2 - 16) 0 ≤ y ^ 2 -/ simp [sq_nonneg])
  --> ⊢ ∑ j ∈ range nV, vc j * max (vs j * y - vk j) 0 ≤ 100 * |y|
  grw [← F.v2, sum_mul]
  --> ⊢ ∑ j ∈ range nV, vc j * max (vs j * y - vk j) 0 ≤ ∑ i ∈ range nV, vc i * |vs i| * |y|
  refine sum_le_sum fun j h => ?_
  --> j : ℕ;  h : j ∈ range nV  ⊢ vc j * max (vs j * y - vk j) 0 ≤ vc j * |vs j| * |y|
  have ⟨a,b⟩ := F.v1 j (mem_range.1 h)
  --> a : 0 ≤ vc j;  b : 0 ≤ vk j
  rw [mul_assoc, ← abs_mul]; gcongr; /-> ⊢ max (vs j * y - vk j) 0 ≤ |vs j * y| -/ exact max_le (by linarith [le_abs_self (vs j*y)]) (abs_nonneg _)
lemma pot_ev {s} (s0 : 0 < s) (s1 : s ≤ 1) : EV pot s (ev s) := by
  refine ⟨s0, by unfold ev; positivity, ?_⟩
  --> ⊢ ∫⁻ (y : ℝ), ENNReal.ofReal (pot (s * y)) ∂ProbabilityTheory.gaussianReal 0 1 ≤ ENNReal.ofReal (ev s)
  rw [ProbabilityTheory.gaussianReal_of_var_ne_zero _ one_ne_zero, lintegral_withDensity_eq_lintegral_mul _ (by fun_prop) (by unfold pot; /-> ⊢ Measurable fun y => ENNReal.ofReal (∑ j ∈ range nV, vc j * max (vs j * (s * y) - vk j) 0 + 2e-2 * max ((s * y) ^ 2 - 16) 0) -/ fun_prop)]
  --> ⊢ ∫⁻ (a : ℝ), (ProbabilityTheory.gaussianPDF 0 1 * fun y => ENNReal.ofReal (pot (s * y))) a ∂volume ≤ ENNReal.ofReal (ev s)
  simp only [Pi.mul_apply, ProbabilityTheory.gaussianPDF, pdf1, ← ENNReal.ofReal_mul (exp_nonneg _)]
  --> ⊢ ∫⁻ (a : ℝ), ENNReal.ofReal (rexp (-a ^ 2 / 2 - log √(2 * π)) * pot (s * a)) ∂volume ≤ ENNReal.ofReal (ev s)
  refine riem F (fun i y h k => ?_) (fun y h k => ?_) <;> apply ENNReal.ofReal_le_ofReal
  --> i : ℕ;  y : ℝ;  h : yy i ≤ y;  k : y ≤ yy (i + 1)
  --> ⊢ rexp (-y ^ 2 / 2 - log √(2 * π)) * pot (s * y) ≤ rexp (-max (max (yy i) (-yy (i + 1))) 0 ^ 2 / 2 - log √(2 * π)) * vhi (s * yy i) (s * yy (i + 1))
  · rw [← sq_abs y]; gcongr
    --> ⊢ 0 ≤ pot (s * y)
    · exact (pot_nn F _).1
    --> ⊢ max (max (yy i) (-yy (i + 1))) 0 ≤ |y|
    · clear F; grind
    --> ⊢ pot (s * y) ≤ vhi (s * yy i) (s * yy (i + 1))
    apply pot_hi F <;> gcongr
  --> y : ℝ;  h : 1000000 ≤ |y|;  k : 1000000 * |y| ≤ y ^ 2
  --> ⊢ rexp (-y ^ 2 / 2 - log √(2 * π)) * pot (s * y) ≤ rexp (-2e-3 * y ^ 2)
  have : pot (s*y) ≤ 100*|y|+0.02*|y|^2 := by
    have : |s*y| ≤ |y| := by rw [abs_mul, abs_of_pos s0]; /-> ⊢ s * |y| ≤ |y| -/ exact mul_le_of_le_one_left (by simp) s1
    refine (pot_up F _).trans ?_; rw [← sq_abs]; /-> ⊢ 100 * |s * y| + 2e-2 * |s * y| ^ 2 ≤ 100 * |y| + 2e-2 * |y| ^ 2 -/ gcongr
  refine (mul_le_mul_of_nonneg_left ((lt_add_one _).le.trans (add_one_le_exp _)) (exp_nonneg _)).trans ?_
  --> ⊢ rexp (-y ^ 2 / 2 - log √(2 * π)) * rexp (pot (s * y)) ≤ rexp (-2e-3 * y ^ 2)
  rw [← exp_add, exp_le_exp]
  --> ⊢ -y ^ 2 / 2 - log √(2 * π) + pot (s * y) ≤ -2e-3 * y ^ 2
  linarith [sq_abs y, log_nonneg (one_le_sqrt.2 (show 1 ≤ 2*π by linarith [two_le_pi]))]
lemma pot_ok : Pot pot := by
  refine ⟨by unfold pot; fun_prop, .add ?_ ((((even_two.convexOn_pow (𝕜 := ℝ)).sub (concaveOn_const 16 convex_univ)).sup (convexOn_const 0 convex_univ)).smul (c := 0.02) (by norm_num)), fun y => (pot_nn F y).1, ?_, fun l => ?_⟩
  --> ⊢ ConvexOn ℝ Set.univ fun y => ∑ j ∈ range nV, vc j * max (vs j * y - vk j) 0
  · rw [← sum_fn]
    --> ⊢ ConvexOn ℝ Set.univ (∑ c ∈ range nV, fun y => vc c * max (vs c * y - vk c) 0)
    exact sum_induction _ (ConvexOn ℝ .univ) (fun _ _ => ConvexOn.add) (convexOn_const 0 convex_univ) fun j h =>
      ((((LinearMap.mulLeft ℝ (vs j)).convexOn convex_univ).sub (concaveOn_const _ convex_univ)).sup (convexOn_const 0 convex_univ)).smul (F.v1 j (mem_range.1 h)).1
  --> ⊢ pot 0 = 0
  · rw [pot, sum_eq_zero fun j h => by simp [(F.v1 j (mem_range.1 h)).2]]; /-> ⊢ 0 + 2e-2 * max (0 ^ 2 - 16) 0 = 0 -/ simp
  --> l : ℝ
  --> ⊢ ∃ a, 0 ≤ a ∧ ∫⁻ (y : ℝ), (ee (a * y - pot y) - wall y) * ee (-l * y) ≤ ∫⁻ (y : ℝ) in Set.Icc (-1) 0, (wall y - ee (a * y - pot y)) * ee (-l * y)
  have up (u v y) : (ee u-wall y)*ee v ≤ ee (u+v) := by rw [ee_add]; gcongr; /-> ⊢ ee u - wall y ≤ ee u -/ exact tsub_le_self
  have eq (u v : ℝ) {y} (h : -1 ≤ y) : (wall y-ee u)*ee v = .ofReal (1-exp u)*.ofReal (exp v) := by simp [wall, h, ee, ENNReal.ofReal_sub, exp_nonneg]
  have lo (a c d : ℝ) (c0 : 0 ≤ c) (h : ∀ y, -1 ≤ y → y ≤ -0.8 → a*y-pot y ≤ -0.2 ∧ c ≤ exp (-l*y)) (k : d ≤ c/30) : .ofReal d ≤ ∫⁻ y in Set.Icc (-1) 0, (wall y-ee (a*y-pot y))*ee (-l*y) := by
    refine le_trans ?_ ((setLIntegral_mono' (f := fun _ => .ofReal (1/6)*.ofReal c) measurableSet_Icc fun y p => ?_).trans (lintegral_mono_set (Set.Icc_subset_Icc_right (show (-0.8:ℝ) ≤ 0 by norm_num))))
    --> ⊢ ENNReal.ofReal d ≤ ∫⁻ (x : ℝ) in Set.Icc (-1) (-0.8), ENNReal.ofReal (1 / 6) * ENNReal.ofReal c
    · rw [setLIntegral_const, volume_Icc, ← ENNReal.ofReal_mul' c0, ← ENNReal.ofReal_mul' (by norm_num)]; gcongr; /-> ⊢ d ≤ 1 / 6 * c * (-0.8 - -1) -/ linarith
    --> y : ℝ;  p : y ∈ Set.Icc (-1) (-0.8)
    --> ⊢ ENNReal.ofReal (1 / 6) * ENNReal.ofReal c ≤ (wall y - ee (a * y - pot y)) * ee (-l * y)
    have h := h y p.1 p.2
    --> h : a * y - pot y ≤ -0.2 ∧ c ≤ rexp (-l * y)
    rw [eq _ _ p.1]; gcongr; swap; /-> ⊢ c ≤ rexp (-l * y) -/ exact h.2
    --> ⊢ 1 / 6 ≤ 1 - rexp (a * y - pot y)
    grw [h.1, exp_neg, ← add_one_le_exp]; /-> ⊢ 1 / 6 ≤ 1 - (0.2 + 1)⁻¹ -/ norm_num
  rcases lt_or_ge l (-50) with l1|l1
  --> l1 : l < -50
  · refine ⟨0, le_rfl, le_trans ?_ (lo _ (exp l) (∫ y in Set.Iic (-1), exp (-l*y)) (exp_nonneg _) (fun y h k => ⟨by linarith [F.v4, pot_lo F h k], exp_le_exp.2 (by nlinarith)⟩) ?_)⟩
    --> ⊢ ∫⁻ (y : ℝ), (ee (0 * y - pot y) - wall y) * ee (-l * y) ≤ ENNReal.ofReal (∫ (y : ℝ) in Set.Iic (-1), rexp (-l * y))
    · rw [ofReal_integral_eq_lintegral_ofReal (integrableOn_exp_mul_Iic (by linarith) _) (.of_forall fun _ => exp_nonneg _), ← lintegral_indicator measurableSet_Iic]
      --> ⊢ … ≤ ∫⁻ (a : ℝ), (Set.Iic (-1)).indicator (fun x => ENNReal.ofReal (rexp (-l * x))) a
      refine lintegral_mono fun y => ?_
      --> y : ℝ  ⊢ … ≤ (Set.Iic (-1)).indicator … y
      grw [ee_le.2 (show 0*y-pot y ≤ 0 by linarith [(pot_nn F y).1]), ee0]
      --> ⊢ (1 - wall y) * ee (-l * y) ≤ (Set.Iic (-1)).indicator (fun x => ENNReal.ofReal (rexp (-l * x))) y
      rcases le_total (-1) y with p|p; /-> p : -1 ≤ y -/ simp [wall, p]
      --> p : y ≤ -1
      simpa [p, ee] using up 0 (-l*y) y
    --> ⊢ ∫ (y : ℝ) in Set.Iic (-1), rexp (-l * y) ≤ rexp l / 30
    rw [integral_exp_mul_Iic (by linarith), neg_mul_neg, mul_one]; gcongr; /-> ⊢ 30 ≤ -l -/ linarith
  --> l1 : -50 ≤ l
  rcases le_or_gt 50 l with l2|l2
  --> l2 : 50 ≤ l
  · refine ⟨l, by linarith, le_trans ?_ (lo _ (exp 10^4) (∫ y, exp 1*exp (-0.02*y^2)) (by positivity) (fun y h k => ⟨by nlinarith [(pot_nn F y).1], by rw [← exp_nat_mul, exp_le_exp]; push_cast; nlinarith⟩) ?_)⟩
    --> ⊢ ∫⁻ (y : ℝ), (ee (l * y - pot y) - wall y) * ee (-l * y) ≤ ENNReal.ofReal (∫ (y : ℝ), rexp 1 * rexp (-2e-2 * y ^ 2))
    · rw [ofReal_integral_eq_lintegral_ofReal ((integrable_exp_neg_mul_sq (by norm_num)).const_mul _) (.of_forall fun _ => by positivity)]
      --> ⊢ … ≤ ∫⁻ (x : ℝ), ENNReal.ofReal (rexp 1 * rexp (-2e-2 * x ^ 2))
      refine lintegral_mono fun y => (up ..).trans ?_
      --> y : ℝ  ⊢ ee (l * y - pot y + -l * y) ≤ ENNReal.ofReal (rexp 1 * rexp (-2e-2 * y ^ 2))
      rw [← exp_add]; /-> ⊢ ee (l * y - pot y + -l * y) ≤ ENNReal.ofReal (rexp (1 + -2e-2 * y ^ 2)) -/ exact ee_le.2 (by linarith [(pot_nn F y).2])
    --> ⊢ ∫ (y : ℝ), rexp 1 * rexp (-2e-2 * y ^ 2) ≤ rexp 10 ^ 4 / 30
    have : √(π/0.02) ≤ 100 := by rw [sqrt_le_iff]; norm_num; /-> ⊢ π / (1 / 50) ≤ 10000 -/ linarith [pi_le_four]
    grw [integral_const_mul, integral_gaussian, this, exp_one_lt_d9, ← add_one_le_exp]; /-> ⊢ 2.7182818286 * 100 ≤ (10 + 1) ^ 4 / 30 -/ norm_num
  --> l2 : l < 50
  obtain ⟨j,hj,j1,j2⟩ := cell lam (F.v3.2.2.1.trans_le l1) (l2.trans_eq F.v3.2.2.2.symm)
  --> j : ℕ;  hj : j < nL;  j1 : lam j ≤ l;  j2 : l < lam (j + 1)
  obtain ⟨a0,a1,H⟩ := F.v5 j hj
  --> a0 : 0 ≤ tilt j;  a1 : tilt j ≤ 50
  --> H : ∑ i ∈ range nY, max (ub j i) 0 * max (yy (i + 1) - yy i) 0 + 1e-20 ≤ ∑ i ∈ range 8192, max (lb j i) 0 * (1 / 8192)
  have mm {x y z : ℝ} (h : x ≤ y) (k : y ≤ z) (c : ℝ) : min (c*x) (c*z) ≤ c*y ∧ c*y ≤ max (c*x) (c*z) := by
    clear * - h k; rw [min_le_iff, le_max_iff]; rcases le_total 0 c with p|p
    --> p : 0 ≤ c  ⊢ (c * x ≤ c * y ∨ c * z ≤ c * y) ∧ (c * y ≤ c * x ∨ c * y ≤ c * z)
    exacts [⟨.inl (by nlinarith), .inr (by nlinarith)⟩, ⟨.inr (by nlinarith), .inl (by nlinarith)⟩]
  refine ⟨tilt j, a0, (riem F (fun i y h k => ?_) fun y h k => (up ..).trans (ee_le.2 ?_)).trans ((ENNReal.ofReal_le_ofReal H).trans ?_)⟩
  --> i : ℕ;  y : ℝ;  h : yy i ≤ y;  k : y ≤ yy (i + 1)
  --> ⊢ (ee (tilt j * y - pot y) - wall y) * ee (-l * y) ≤ ENNReal.ofReal (ub j i)
  · rw [ub, ENNReal.ofReal_mul' (exp_nonneg _), ENNReal.ofReal_sub _ (by positivity)]
    --> ⊢ … ≤ (ENNReal.ofReal (rexp (tilt j * yy (i + 1) - vl1 i)) - ENNReal.ofReal (if -1 ≤ yy i then 1 else 0)) * ENNReal.ofReal (rexp (-min (min (lam j * yy i) (lam j * yy (i + 1))) (min (lam (j + 1) * yy i) (lam (j + 1) * yy (i + 1)))))
    refine mul_le_mul' (tsub_le_tsub (ee_le.2 (sub_le_sub (by gcongr) (pot_lo F h k))) ?_) (ee_le.2 ?_)
    --> ⊢ ENNReal.ofReal (if -1 ≤ yy i then 1 else 0) ≤ wall y
    · split_ifs with p; simp [wall, p.trans h]; /-> p : ¬-1 ≤ yy i  ⊢ ENNReal.ofReal 0 ≤ wall y -/ simp
    --> ⊢ -l * y ≤ -min (min (lam j * yy i) (lam j * yy (i + 1))) (min (lam (j + 1) * yy i) (lam (j + 1) * yy (i + 1)))
    rw [neg_mul, neg_le_neg_iff]
    --> ⊢ min (min (lam j * yy i) (lam j * yy (i + 1))) (min (lam (j + 1) * yy i) (lam (j + 1) * yy (i + 1))) ≤ l * y
    exact (min_le_min (mm h k _).1 (mm h k _).1).trans (by simpa only [mul_comm y] using (mm j1 j2.le y).1)
  --> y : ℝ;  h : 1000000 ≤ |y|;  k : 1000000 * |y| ≤ y ^ 2  ⊢ tilt j * y - pot y + -l * y ≤ -2e-3 * y ^ 2
  · have : (tilt j-l)*y ≤ 100*|y| := (le_abs_self _).trans (by rw [abs_mul]; gcongr; rw [abs_le]; /-> ⊢ -100 ≤ tilt j - l ∧ tilt j - l ≤ 100 -/ constructor <;> linarith)
    linarith [(pot_nn F y).2]
  --> ⊢ ENNReal.ofReal (∑ i ∈ range 8192, max (lb j i) 0 * (1 / 8192)) ≤ ∫⁻ (y : ℝ) in Set.Icc (-1) 0, (wall y - ee (tilt j * y - pot y)) * ee (-l * y)
  have mo : Monotone y2 := fun a b h => by unfold y2; /-> a b : ℕ;  h : a ≤ b  ⊢ ↑a / 8192 - 1 ≤ ↑b / 8192 - 1 -/ gcongr
  have y0 i : -1 ≤ y2 i := le_trans (by simp [y2]) (mo (Nat.zero_le i))
  refine le_trans ?_ (lintegral_mono_set (s := ⋃ i ∈ range 8192, Set.Ico (y2 i) (y2 (i+1))) (Set.iUnion₂_subset fun i h y k => ⟨(y0 i).trans k.1, k.2.le.trans ((mo (Nat.succ_le_of_lt (mem_range.1 h))).trans (by simp [y2]))⟩))
  --> ⊢ … ≤ ∫⁻ (x : ℝ) in ⋃ i ∈ range 8192, Set.Ico (y2 i) (y2 (i + 1)), (wall x - ee (tilt j * x - pot x)) * ee (-l * x)
  rw [lintegral_biUnion_finset (fun i _ j _ n => by exact mo.pairwise_disjoint_on_Ico_succ n) (fun _ _ => measurableSet_Ico), ENNReal.ofReal_sum_of_nonneg fun _ _ => by positivity]
  --> ⊢ ∑ i ∈ range 8192, ENNReal.ofReal (max (lb j i) 0 * (1 / 8192)) ≤ ∑ b ∈ range 8192, ∫⁻ (a : ℝ) in Set.Ico (y2 b) (y2 (b + 1)), (wall a - ee (tilt j * a - pot a)) * ee (-l * a)
  refine sum_le_sum fun i _ => le_trans (le_of_eq ?_) (setLIntegral_mono' (f := fun _ => .ofReal (lb j i)) measurableSet_Ico fun y p => ?_)
  --> i : ℕ;  x✝ : i ∈ range 8192  ⊢ … = ∫⁻ (x : ℝ) in Set.Ico (y2 i) (y2 (i + 1)), ENNReal.ofReal (lb j i)
  · rw [setLIntegral_const, volume_Ico, ENNReal.ofReal_mul (by simp)]; congr 1; /-> ⊢ ENNReal.ofReal (max (lb j i) 0) = ENNReal.ofReal (lb j i) -/ simp
    --> ⊢ ENNReal.ofReal (1 / 8192) = ENNReal.ofReal (y2 (i + 1) - y2 i)
    congr 1; simp [y2]; /-> ⊢ 8192⁻¹ = (↑i + 1) / 8192 - ↑i / 8192 -/ ring
  --> i : ℕ;  x✝ : i ∈ range 8192;  y : ℝ;  p : y ∈ Set.Ico (y2 i) (y2 (i + 1))
  --> ⊢ ENNReal.ofReal (lb j i) ≤ (wall y - ee (tilt j * y - pot y)) * ee (-l * y)
  rw [eq _ _ ((y0 i).trans p.1), lb, ENNReal.ofReal_mul' (exp_nonneg _)]
  --> ⊢ ENNReal.ofReal (1 - rexp (tilt j * y2 (i + 1) - vl2 i)) * ENNReal.ofReal (rexp (-max (lam j * y2 i) (lam j * y2 (i + 1)))) ≤ ENNReal.ofReal (1 - rexp (tilt j * y - pot y)) * ENNReal.ofReal (rexp (-l * y))
  gcongr
  --> ⊢ y ≤ y2 (i + 1)
  · exact p.2.le
  --> ⊢ vl2 i ≤ pot y
  · exact pot_lo F p.1 p.2.le
  --> ⊢ -max (lam j * y2 i) (lam j * y2 (i + 1)) ≤ -l * y
  rw [neg_mul, neg_le_neg_iff]
  --> ⊢ l * y ≤ max (lam j * y2 i) (lam j * y2 (i + 1))
  exact (mul_le_mul_of_nonpos_right j1 (p.2.le.trans ((mo (mem_range.1 ‹_›)).trans (by simp [y2])))).trans (mm p.1 p.2.le _).2
lemma arc_ok : Arc := by
  have key {z w r} (P : Pt0 z w r) (h : 0.0016 < cc z w r) : ∃ i < nZ, ∃ j < nR, zs i ≤ z ∧ z ≤ zs (i+1) ∧ rs j ≤ r ∧ r ≤ rs (j+1) ∧ cc z w r ≤ cu i j ∧ act i j ≠ 0 := by
    have ⟨z0,q⟩ := P.pos (by linarith)
    --> z0 : 0 < z;  q : z ^ 2 + r ^ 2 < 1.9 ∨ w ^ 2 + r ^ 2 < 1.9
    have w0 := P.pos2 (by linarith)
    --> w0 : 0 < w
    obtain ⟨a,b,c,d,e⟩ := P
    --> a : 1 ≤ z + w;  b : z + w ≤ 1.0000001;  c : 0 ≤ r;  d : 1 ≤ z ^ 2 + r ^ 2;  e : 1 ≤ w ^ 2 + r ^ 2
    obtain ⟨f1,f2,f3,f4⟩ := F.a1
    --> f1 : zs 0 = 0;  f2 : 1.0000001 ≤ zs nZ;  f3 : rs 0 = 0;  f4 : 1.4 ≤ rs nR
    obtain ⟨i,i0,i1,i2⟩ := cell zs (f1.trans_le z0.le) (n := nZ) (by linarith)
    --> i : ℕ;  i0 : i < nZ;  i1 : zs i ≤ z;  i2 : z < zs (i + 1)
    obtain ⟨j,j0,j1,j2⟩ := cell rs (f3.trans_le c) (lt_of_lt_of_le (lt_of_pow_lt_pow_left₀ 2 (by norm_num) (by rcases q with q|q <;> linarith [sq_nonneg z, sq_nonneg w])) f4)
    --> j : ℕ;  j0 : j < nR;  j1 : rs j ≤ r;  j2 : r < rs (j + 1)
    have : cc z w r ≤ cu i j := by
      have k {a b c : ℝ} (h : a ≤ b) (k : b ≤ c) (p : 0 < b) (l : 1 ≤ b^2+r^2) : pl (qq (b^2+r^2-1))*b ≤ pl (qq (max (max a 0^2+max (rs j) 0^2-1) 0))*c := by
        refine mul_le_mul (pl_le (qq0 _) ?_) k p.le (pl_nn (qq0 _))
        --> ⊢ qq (b ^ 2 + r ^ 2 - 1) ≤ qq (max (max a 0 ^ 2 + max (rs j) 0 ^ 2 - 1) 0)
        unfold qq; gcongr; refine max_le ?_ (by linarith); /-> ⊢ max a 0 ^ 2 + max (rs j) 0 ^ 2 - 1 ≤ b ^ 2 + r ^ 2 - 1 -/ gcongr <;> apply max_le <;> linarith
      exact add_le_add (k i1 i2.le z0 d) (k (a := 1-zs (i+1)) (c := 1.0000001-zs i) (by linarith) (by linarith) w0 e)
    refine ⟨i,i0,j,j0,i1,i2.le,j1,j2.le,this,?_⟩
    --> ⊢ act i j ≠ 0
    rw [act, if_pos ⟨d.trans (by gcongr), e.trans (by gcongr; linarith), by linarith⟩]; /-> ⊢ 1 ≠ 0 -/ simp
  intro z w r Z W R p P h H
  --> z w r Z W R : ℝ;  p : Pt0 z w r;  P : Pt0 Z W R;  h : 16e-4 < cc z w r;  H : 16e-4 < cc Z W R
  --> ⊢ (z - Z) ^ 2 + r ^ 2 + R ^ 2 - 2 * r * R * cos (0.613 * cc z w r + 0.613 * cc Z W R) < 1
  obtain ⟨i,i0,j,j0,a,b,c,d,e,f⟩ := key p h
  --> i : ℕ;  i0 : i < nZ;  j : ℕ;  j0 : j < nR;  a : zs i ≤ z;  b : z ≤ zs (i + 1);  c : rs j ≤ r
  --> d : r ≤ rs (j + 1);  e : cc z w r ≤ cu i j;  f : act i j ≠ 0
  obtain ⟨k,k0,l,l0,A,B,C,D,E,G⟩ := key P H
  --> k : ℕ;  k0 : k < nZ;  l : ℕ;  l0 : l < nR;  A : zs k ≤ Z;  B : Z ≤ zs (k + 1);  C : rs l ≤ R
  --> D : R ≤ rs (l + 1);  E : cc Z W R ≤ cu k l;  G : act k l ≠ 0
  obtain ⟨u,v⟩ := ((F.a2 i i0 j j0).resolve_left f k k0 l l0).resolve_left G
  --> u : cu i j + cu k l ≤ 4
  --> v : max (zs (i + 1) - zs k) (zs (k + 1) - zs i) ^ 2 + max (rs (j + 1) - rs l) (rs (l + 1) - rs j) ^ 2 + 2 * rs (j + 1) * rs (l + 1) * (1 - cos (0.613 * (cu i j + cu k l))) < 1
  have s {x a b : ℝ} (h : x ≤ a) (k : -x ≤ b) : x^2 ≤ max a b^2 := by rw [← sq_abs]; gcongr; /-> ⊢ |x| ≤ max a b -/ exact max_le_max h k
  have r0 := p.2.2.1; have R0 := P.2.2.1
  --> r0 : 0 ≤ r;  R0 : 0 ≤ R
  have r1 := r0.trans d; have R1 := R0.trans D
  --> r1 : 0 ≤ rs (j + 1);  R1 : 0 ≤ rs (l + 1)
  refine lt_of_le_of_lt ?_ v
  --> ⊢ … ≤ max (zs (i + 1) - zs k) (zs (k + 1) - zs i) ^ 2 + max (rs (j + 1) - rs l) (rs (l + 1) - rs j) ^ 2 + 2 * rs (j + 1) * rs (l + 1) * (1 - cos (0.613 * (cu i j + cu k l)))
  calc _ = (z-Z)^2+(r-R)^2+2*r*R*(1-cos (0.613*cc z w r+0.613*cc Z W R)) := by ring
    _ ≤ _ := add_le_add (add_le_add (s (by linarith) (by linarith)) (s (by linarith) (by linarith)))
      (mul_le_mul (by gcongr) (sub_le_sub_left (cos_le_cos_of_nonneg_of_le_pi (by linarith) (by linarith [pi_gt_three]) (by linarith)) _) (sub_nonneg.2 (cos_le_one _)) (by positivity))
end
end
end PartPotF

section PartLat
open MeasureTheory Finset Real Filter Numerics
open scoped ENNReal
noncomputable section
abbrev Z3 := Fin 3 → ℤ
def tz (p : Z3) (k l : Fin 3) := tn (p 0+12).toNat (p 1+12).toNat (p 2+12).toNat k l
def dz (e : ℕ) : Z3 := fun k => dd e k-1
lemma tn_ne {a b c k l} (h : tn a b c k l ≠ 0) : (2 ≤ a ∧ a ≤ 22 ∧ 2 ≤ b ∧ b ≤ 22 ∧ 2 ≤ c ∧ c ≤ 22) ∧ ((a = 12 ∧ b = 12 ∧ c = 12 ∧ k = l) ∨ 363636+l < 30000*a+300*b+3*c+k) := by
  unfold tn at h; split_ifs at h; omega; omega; /-> h✝¹ : ¬(a = 12 ∧ b = 12 ∧ c = 12 ∧ k = l);  h✝ : ¬(2 ≤ a ∧ a ≤ 22 ∧ 2 ≤ b ∧ b ≤ 22 ∧ 2 ≤ c ∧ c ≤ 22 ∧ 363636 + l < 30000 * a + 300 * b + 3 * c + k);  h : 0 ≠ 0 -/ simp at h
def rowf (e : ℕ) (p : Z3) (l : Fin 3) := ∑ k : Fin 3, al e k*((if e < 6 then tz (p+dz e) k l else 0)-tz p k l)
lemma z3ext {p q : Z3} (h : p 0 = q 0 ∧ p 1 = q 1 ∧ p 2 = q 2) : p = q := by ext k; /-> k : Fin 3  ⊢ p k = q k -/ fin_cases k <;> simp [h]
lemma row_le (F : Facts) {e} (he : e < 12) {N} {s : Fin N → Z3} (inj : s.Injective) : ∑ j, ∑ l, rowf e (s j) l^2 ≤ sg e^2 := by
  obtain ⟨-,-,h,d⟩ := F.l1 e he
  --> h : ∑ a ∈ range 25, ∑ b ∈ range 25, ∑ c ∈ range 25, ∑ l ∈ range 3, (∑ k ∈ range 3, al e k * ((if e < 6 then tn (a + dd e 0 - 1) (b + dd e 1 - 1) (c + dd e 2 - 1) k l else 0) - tn a b c k l)) ^ 2 ≤ sg e ^ 2
  --> d : ∀ k < 3, dd e k ≤ 2
  have d0 := d 0 (by simp); have d1 := d 1 (by simp); have d2 := d 2 (by simp)
  --> d0 : dd e 0 ≤ 2;  d1 : dd e 1 ≤ 2;  d2 : dd e 2 ≤ 2
  refine le_trans ?_ h
  --> ⊢ ∑ j, ∑ l, rowf e (s j) l ^ 2 ≤ ∑ a ∈ range 25, ∑ b ∈ range 25, ∑ c ∈ range 25, ∑ l ∈ range 3, (∑ k ∈ range 3, al e k * ((if e < 6 then tn (a + dd e 0 - 1) (b + dd e 1 - 1) (c + dd e 2 - 1) k l else 0) - tn a b c k l)) ^ 2
  clear h d
  let S := univ.filter fun j => -11 ≤ s j 0 ∧ s j 0 ≤ 11 ∧ -11 ≤ s j 1 ∧ s j 1 ≤ 11 ∧ -11 ≤ s j 2 ∧ s j 2 ≤ 11
  rw [← sum_subset (subset_univ S) fun j _ n => ?_]; swap
  --> j : Fin N;  x✝ : j ∈ univ;  n : j ∉ S  ⊢ ∑ l, rowf e (s j) l ^ 2 = 0
  · simp only [S, mem_filter, mem_univ, true_and] at n
    --> n : ¬(-11 ≤ s j 0 ∧ s j 0 ≤ 11 ∧ -11 ≤ s j 1 ∧ s j 1 ≤ 11 ∧ -11 ≤ s j 2 ∧ s j 2 ≤ 11)
    have k k l : tz (s j) k l = 0 ∧ tz (s j+dz e) k l = 0 := by
      constructor <;> by_contra h <;> have := (tn_ne h).1; /-> h : ¬tz (s j) k l = 0;  this : 2 ≤ (s j 0 + 12).toNat ∧ (s j 0 + 12).toNat ≤ 22 ∧ 2 ≤ (s j 1 + 12).toNat ∧ (s j 1 + 12).toNat ≤ 22 ∧ 2 ≤ (s j 2 + 12).toNat ∧ (s j 2 + 12).toNat ≤ 22  ⊢ False -/ omega
      --> h : ¬tz (s j + dz e) k l = 0
      --> this : 2 ≤ ((s j + dz e) 0 + 12).toNat ∧ ((s j + dz e) 0 + 12).toNat ≤ 22 ∧ 2 ≤ ((s j + dz e) 1 + 12).toNat ∧ ((s j + dz e) 1 + 12).toNat ≤ 22 ∧ 2 ≤ ((s j + dz e) 2 + 12).toNat ∧ ((s j + dz e) 2 + 12).toNat ≤ 22
      --> ⊢ False
      simp only [Pi.add_apply, dz, Fin.val_zero, Fin.val_one, Fin.val_two] at this; /-> this : 2 ≤ (s j 0 + (↑(dd e 0) - 1) + 12).toNat ∧ (s j 0 + (↑(dd e 0) - 1) + 12).toNat ≤ 22 ∧ 2 ≤ (s j 1 + (↑(dd e 1) - 1) + 12).toNat ∧ (s j 1 + (↑(dd e 1) - 1) + 12).toNat ≤ 22 ∧ 2 ≤ (s j 2 + (↑(dd e 2) - 1) + 12).toNat ∧ (s j 2 + (↑(dd e 2) - 1) + 12).toNat ≤ 22 -/ omega
    simp [rowf, k]
  --> ⊢ ∑ x ∈ S, ∑ l, rowf e (s x) l ^ 2 ≤ …
  rw [← sum_product' (range 25), ← sum_product' (_ ×ˢ _)]
  --> ⊢ ∑ x ∈ S, ∑ l, rowf e (s x) l ^ 2 ≤ ∑ x ∈ (range 25 ×ˢ range 25) ×ˢ range 25, ∑ l ∈ range 3, (∑ k ∈ range 3, al e k * ((if e < 6 then tn (x.1.1 + dd e 0 - 1) (x.1.2 + dd e 1 - 1) (x.2 + dd e 2 - 1) k l else 0) - tn x.1.1 x.1.2 x.2 k l)) ^ 2
  refine le_trans (le_of_eq ?_) (sum_le_sum_of_subset_of_nonneg (s := S.image fun j => (((s j 0+12).toNat, (s j 1+12).toNat), (s j 2+12).toNat)) (image_subset_iff.2 fun j h => ?_) fun _ _ _ => by positivity)
  swap; simp only [mem_product, mem_range]; simp [S] at h; /-> j : Fin N;  h : -11 ≤ s j 0 ∧ s j 0 ≤ 11 ∧ -11 ≤ s j 1 ∧ s j 1 ≤ 11 ∧ -11 ≤ s j 2 ∧ s j 2 ≤ 11  ⊢ ((s j 0 + 12).toNat < 25 ∧ (s j 1 + 12).toNat < 25) ∧ (s j 2 + 12).toNat < 25 -/ omega
  --> ⊢ ∑ x ∈ S, ∑ l, rowf e (s x) l ^ 2 = ∑ i ∈ image (fun j => (((s j 0 + 12).toNat, (s j 1 + 12).toNat), (s j 2 + 12).toNat)) S, ∑ l ∈ range 3, (∑ k ∈ range 3, al e k * ((if e < 6 then tn (i.1.1 + dd e 0 - 1) (i.1.2 + dd e 1 - 1) (i.2 + dd e 2 - 1) k l else 0) - tn i.1.1 i.1.2 i.2 k l)) ^ 2
  rw [sum_image fun i hi j hj h => inj (z3ext (by simp [S] at hi hj h; /-> i j : Fin N;  hi : -11 ≤ s i 0 ∧ s i 0 ≤ 11 ∧ -11 ≤ s i 1 ∧ s i 1 ≤ 11 ∧ -11 ≤ s i 2 ∧ s i 2 ≤ 11;  hj : -11 ≤ s j 0 ∧ s j 0 ≤ 11 ∧ -11 ≤ s j 1 ∧ s j 1 ≤ 11 ∧ -11 ≤ s j 2 ∧ s j 2 ≤ 11;  h : ((s i 0 + 12).toNat = (s j 0 + 12).toNat ∧ (s i 1 + 12).toNat = (s j 1 + 12).toNat) ∧ (s i 2 + 12).toNat = (s j 2 + 12).toNat  ⊢ s i 0 = s j 0 ∧ s i 1 = s j 1 ∧ s i 2 = s j 2 -/ omega))]
  refine sum_congr rfl fun j h => ?_
  --> j : Fin N;  h : j ∈ S  ⊢ (long)
  simp [S] at h
  --> h : -11 ≤ s j 0 ∧ s j 0 ≤ 11 ∧ -11 ≤ s j 1 ∧ s j 1 ≤ 11 ∧ -11 ≤ s j 2 ∧ s j 2 ≤ 11  ⊢ (long)
  simp only [sum_range, rowf, tz, Pi.add_apply, dz, Fin.val_zero, Fin.val_one, Fin.val_two]
  have (a : ℤ) (b : ℕ) (h : -11 ≤ a) : (a+(b-1)+12).toNat = (a+12).toNat+b-1 := by omega
  simp only [this, h]
section
variable {N : ℕ} {s : Fin N → Z3}
def TM (s : Fin N → Z3) : Matrix (Fin N × Fin 3) (Fin N × Fin 3) ℝ := .of fun i j => tz (s i.1-s j.1) i.2 j.2
lemma TM_det (inj : s.Injective) : (TM s).det = 1 := by
  let b (i : Fin N × Fin 3) : ℤ := -(30000*s i.1 0+300*s i.1 1+3*s i.1 2+i.2.val)
  have h i j (n : i ≠ j) (h : b j ≤ b i) : TM s i j = 0 := by
    by_contra k
    --> k : ¬TM s i j = 0  ⊢ False
    have := tn_ne k
    simp only [b, Pi.sub_apply] at this h
    --> h : -(30000 * s j.1 0 + 300 * s j.1 1 + 3 * s j.1 2 + ↑↑j.2) ≤ -(30000 * s i.1 0 + 300 * s i.1 1 + 3 * s i.1 2 + ↑↑i.2)
    exact n (Prod.ext (inj (z3ext (by omega))) (by omega))
  rw [Matrix.BlockTriangular.det (b := b) fun i j k => h i j (by rintro rfl; simp at k) k.le]
  --> ⊢ ∏ a ∈ image b univ, ((TM s).toSquareBlock b a).det = 1
  refine prod_eq_one fun a _ => Eq.trans (congrArg _ ?_) Matrix.det_one
  --> a : ℤ;  x✝ : a ∈ image b univ  ⊢ (TM s).toSquareBlock b a = 1
  ext i j
  --> i j : { a_1 // b a_1 = a }  ⊢ (TM s).toSquareBlock b a i j = 1 i j
  by_cases k : i = j
  --> k : i = j
  · subst k; rw [Matrix.one_apply_eq]; /-> ⊢ (TM s).toSquareBlock b a i i = 1 -/ simp [Matrix.toSquareBlock_def, TM, tz, tn]
  --> k : ¬i = j
  rw [Matrix.one_apply_ne k]; /-> ⊢ (TM s).toSquareBlock b a i j = 0 -/ exact h _ _ (Subtype.coe_ne_coe.2 k) (j.2.trans i.2.symm).le
def uf (s : Fin N → Z3) (z : Fin N × Fin 3 → ℝ) (p : Z3) (k : Fin 3) := ∑ j : Fin N × Fin 3, tz (p-s j.1) k j.2*z j
def Ok (u : Z3 → Fin 3 → ℝ) (p : Z3) (c : ℝ) := ∀ e < 12, -c ≤ ∑ k : Fin 3, al e k*((if e < 6 then u (p+dz e) k else 0)-u p k)
lemma Ok.bd (F : Facts) {u p c} (h : Ok u p c) (k) : k2*|u p k| ≤ c := by
  have a := h (6+k) (by omega); have b := h (9+k) (by omega)
  --> a : -c ≤ ∑ k_1, al (6 + ↑k) ↑k_1 * ((if 6 + ↑k < 6 then u (p + dz (6 + ↑k)) k_1 else 0) - u p k_1)
  --> b : -c ≤ ∑ k_1, al (9 + ↑k) ↑k_1 * ((if 9 + ↑k < 6 then u (p + dz (9 + ↑k)) k_1 else 0) - u p k_1)
  have e (l : Fin 3) := F.l2 k k.2 l l.2
  --> e : ∀ (l : Fin 3), (dd (6 + ↑k) ↑l = if ↑l = ↑k then 0 else 1) ∧ dd (9 + ↑k) ↑l = if ↑l = ↑k then 2 else 1
  rw [sum_eq_single k (fun l _ n => by simp [al, e, Fin.val_inj, n]) (by simp)] at a b
  --> a : -c ≤ al (6 + ↑k) ↑k * ((if 6 + ↑k < 6 then u (p + dz (6 + ↑k)) k else 0) - u p k)
  --> b : -c ≤ al (9 + ↑k) ↑k * ((if 9 + ↑k < 6 then u (p + dz (9 + ↑k)) k else 0) - u p k)
  norm_num [al, e, show ¬ 9+k.val < 6 by omega] at a b
  --> a : -c ≤ k2 * u p k;  b : k2 * u p k ≤ c
  rcases abs_choice (u p k) with q|q <;> rw [q] <;> linarith
def ent := 3*(1/2+log √(2*π))-∑ e ∈ range 12, ev (sg e)
lemma vol_ok (F : Facts) (inj : s.Injective) : ee (N*ent) ≤ volume {z | ∀ i, Ok (uf s z) (s i) 1} := by
  let A (b : Fin N × Fin 12) (j : Fin N × Fin 3) := rowf b.2 (s b.1-s j.1) j.2
  let U z := ∑ b, max (-1-A b⬝ᵥz) 0
  have key z i : Ok (uf s z) (s i) (1+U z) := fun e he => by
    --> z : Fin N × Fin 3 → ℝ;  i : Fin N;  e : ℕ;  he : e < 12
    --> ⊢ -(1 + U z) ≤ ∑ k, al e ↑k * ((if e < 6 then uf s z (s i + dz e) k else 0) - uf s z (s i) k)
    have h : -1-A (i,⟨e,he⟩)⬝ᵥz ≤ U z := (le_max_left _ 0).trans (single_le_sum (f := fun b => max (-1-A b⬝ᵥz) 0) (by simp) (mem_univ _))
    refine le_trans (b := A (i,⟨e,he⟩)⬝ᵥz) (by linarith) (le_of_eq ?_)
    --> ⊢ A (i, ⟨e, he⟩) ⬝ᵥ z = ∑ k, al e ↑k * ((if e < 6 then uf s z (s i + dz e) k else 0) - uf s z (s i) k)
    simp only [A, dotProduct, rowf, sum_mul]
    --> ⊢ ∑ x, ∑ i_1, al e ↑i_1 * ((if e < 6 then tz (s i - s x.1 + dz e) i_1 x.2 else 0) - tz (s i - s x.1) i_1 x.2) * z x = …
    rw [sum_comm]
    --> ⊢ ∑ y, ∑ x, al e ↑y * ((if e < 6 then tz (s i - s x.1 + dz e) y x.2 else 0) - tz (s i - s x.1) y x.2) * z x = …
    split_ifs <;> simp [uf, mul_assoc, ← mul_sum, sub_mul, add_sub_right_comm]
  have := harden (U := U) (by unfold U dotProduct; fun_prop) (fun z => by positivity) ?_ (polyvol (pot_ok F) A (sg ·.2) (fun b => ev (sg b.2))
    (fun b => by rw [Fintype.sum_prod_type]; simp only [A]; exact row_le F b.2.2 (s := fun j => s b.1-s j) (sub_right_injective.comp inj)) fun b => pot_ev F (F.l1 _ b.2.2).1 (F.l1 _ b.2.2).2.1)
  --> this : ee (↑(Fintype.card (Fin N × Fin 3)) * (1 / 2 + log √(2 * π)) - ∑ b, ev (sg ↑b.2)) ≤ volume {z | U z = 0}
  · refine le_trans (le_of_eq (congrArg _ ?_)) (this.trans (measure_mono fun z (h : U z = 0) i => by simpa [h] using key z i))
    --> ⊢ ↑N * ent = ↑(Fintype.card (Fin N × Fin 3)) * (1 / 2 + log √(2 * π)) - ∑ b, ev (sg ↑b.2)
    simp [ent, Fintype.sum_prod_type, sum_range]; /-> ⊢ ↑N * (3 * (2⁻¹ + log (√2 * √π)) - ∑ i, ev (sg ↑i)) = ↑N * 3 * (2⁻¹ + log (√2 * √π)) - ↑N * ∑ i, ev (sg ↑i) -/ ring
  --> ⊢ ∫⁻ (z : Fin N × Fin 3 → ℝ), ee (-U z) ≠ ∞
  have k0 := F.l4.2.1
  --> k0 : 0 < k2
  have e0 : 0 < k2/(N*3+1) := by positivity
  have I : Integrable fun y : ℝ => exp (-(k2/(N*3+1))*|y|) := .of_integral_ne_zero (by
    --> ⊢ ∫ (a : ℝ), rexp (-(k2 / (↑N * 3 + 1)) * |a|) ≠ 0
    rw [integral_comp_abs (f := fun y => exp (-(k2/(N*3+1))*y)), integral_exp_mul_Ioi (by linarith)]; simp only [neg_div_neg_eq]; /-> ⊢ 2 * (rexp (-(k2 / (↑N * 3 + 1)) * 0) / (k2 / (↑N * 3 + 1))) ≠ 0 -/ positivity)
  have mp : MeasurePreserving (TM s).toLin' := ⟨(LinearMap.continuous_on_pi _).measurable, by rw [Real.map_matrix_volume_pi_eq_smul_volume_pi] <;> simp [TM_det inj]⟩
  refine ne_top_of_le_ne_top ((mp.integrable_comp_of_integrable (Integrable.fintype_prod fun _ => I)).const_mul (exp 1)).lintegral_lt_top.ne (lintegral_mono fun z => ENNReal.ofReal_le_ofReal ?_)
  --> z : Fin N × Fin 3 → ℝ
  --> ⊢ rexp (-U z) ≤ rexp 1 * ((fun x => ∏ i, rexp (-(k2 / (↑N * 3 + 1)) * |x i|)) ∘ ⇑(Matrix.toLin' (TM s))) z
  simp only [Function.comp, ← exp_sum, ← exp_add, exp_le_exp, ← mul_sum]
  --> ⊢ -U z ≤ 1 + -(k2 / (↑N * 3 + 1)) * ∑ i, |(Matrix.toLin' (TM s)) z i|
  have : ∑ j, k2*|(TM s).toLin' z j| ≤ ∑ j : Fin N × Fin 3, (1+U z) := sum_le_sum fun j _ => (key z j.1).bd F j.2
  simp only [← mul_sum, sum_const, card_univ, Fintype.card_prod, Fintype.card_fin, nsmul_eq_mul] at this
  --> this : k2 * ∑ i, |(Matrix.toLin' (TM s)) z i| ≤ ↑(N * 3) * (1 + U z)
  push_cast at this
  --> this : k2 * ∑ i, |(Matrix.toLin' (TM s)) z i| ≤ ↑N * 3 * (1 + U z)
  have : k2/(N*3+1)*∑ j, |(TM s).toLin' z j| ≤ 1+U z := by rw [div_mul_eq_mul_div, div_le_iff₀ (by positivity)]; /-> ⊢ k2 * ∑ j, |(Matrix.toLin' (TM s)) z j| ≤ (1 + U z) * (↑N * 3 + 1) -/ linarith [show 0 ≤ U z by positivity]
  linarith
def posn (u : Z3 → Fin 3 → ℝ) (p : Z3) : Space := WithLp.toLp 2 fun k => half*p k+1+amp*u p k
lemma Ok.bd2 (F : Facts) {u p} (h : Ok u p 1) (k) : |amp*u p k| ≤ half-0.5 := by
  obtain ⟨-,a,b,-,-,-,c⟩ := F.l4
  --> a : 0 < k2;  b : 0 < amp;  c : amp / k2 ≤ half - 0.5
  refine le_trans ?_ c
  --> ⊢ |amp * u p k| ≤ amp / k2
  rw [abs_mul, abs_of_pos b, le_div_iff₀ a]; /-> ⊢ amp * |u p k| * k2 ≤ amp -/ nlinarith [h.bd F k]
lemma bond (F : Facts) {u p e} (h : Ok u p 1) (he : e < 6) (d : dz e 0^2+dz e 1^2+dz e 2^2 = 2) : 1 ≤ ‖posn u (p+dz e)-posn u p‖ := by
  obtain ⟨a,-,b,-,-,c,-⟩ := F.l4
  --> a : 0 < k1;  b : 0 < amp;  c : 1.414214 ≤ 2 * half - amp / k1
  have h := mul_le_mul_of_nonneg_left (h e (by omega)) (div_pos b a).le
  --> h : amp / k1 * -1 ≤ amp / k1 * ∑ k, al e ↑k * ((if e < 6 then u (p + dz e) k else 0) - u p k)
  have e1 (k : Fin 3) : al e k = k1*dz e k := by simp [al, he, dz]
  simp only [e1, he, if_true, mul_assoc, ← mul_sum] at h
  --> h : amp / k1 * -1 ≤ amp / k1 * (k1 * ∑ i, ↑(dz e i) * (u (p + dz e) i - u p i))
  rw [← mul_assoc, div_mul_cancel₀ _ a.ne', Fin.sum_univ_three] at h
  --> h : amp / k1 * -1 ≤ amp * (↑(dz e 0) * (u (p + dz e) 0 - u p 0) + ↑(dz e 1) * (u (p + dz e) 1 - u p 1) + ↑(dz e 2) * (u (p + dz e) 2 - u p 2))
  rify at d
  --> d : ↑(dz e 0) ^ 2 + ↑(dz e 1) ^ 2 + ↑(dz e 2) ^ 2 = 2
  have := real_inner_le_norm (WithLp.toLp 2 fun k => (dz e k:ℝ)) (posn u (p+dz e)-posn u p)
  --> this : inner ℝ (WithLp.toLp 2 fun k => ↑(dz e k)) (posn u (p + dz e) - posn u p) ≤ ‖WithLp.toLp 2 fun k => ↑(dz e k)‖ * ‖posn u (p + dz e) - posn u p‖
  grw [show ‖WithLp.toLp 2 fun k => (dz e k:ℝ)‖ ≤ 1.414214 from le_of_sq_le_sq (by rw [ns3]; norm_num [d]) (by norm_num), ip3] at this
  --> this : (WithLp.toLp 2 fun k => ↑(dz e k)).ofLp 0 * (posn u (p + dz e) - posn u p).ofLp 0 + (WithLp.toLp 2 fun k => ↑(dz e k)).ofLp 1 * (posn u (p + dz e) - posn u p).ofLp 1 + (WithLp.toLp 2 fun k => ↑(dz e k)).ofLp 2 * (posn u (p + dz e) - posn u p).ofLp 2 ≤ 1.414214 * ‖posn u (p + dz e) - posn u p‖
  generalize ‖posn u (p+dz e)-posn u p‖ = r at *
  --> r : ℝ;  this : … ≤ 1.414214 * r  ⊢ 1 ≤ r
  simp [posn] at this
  --> this : ↑(dz e 0) * (half * (↑(p 0) + ↑(dz e 0)) + 1 + amp * u (p + dz e) 0 - (half * ↑(p 0) + 1 + amp * u p 0)) + ↑(dz e 1) * (half * (↑(p 1) + ↑(dz e 1)) + 1 + amp * u (p + dz e) 1 - (half * ↑(p 1) + 1 + amp * u p 1)) + ↑(dz e 2) * (half * (↑(p 2) + ↑(dz e 2)) + 1 + amp * u (p + dz e) 2 - (half * ↑(p 2) + 1 + amp * u p 2)) ≤ 1.414214 * r
  linarith [congrArg (half*·) d]
lemma apart (F : Facts) {u p q} (hp : Ok u p 1) (hq : Ok u q 1) (n : p ≠ q) (ep : (p 0+p 1+p 2)%2 = 0) (eq : (q 0+q 1+q 2)%2 = 0) : 1 ≤ ‖posn u q-posn u p‖ := by
  by_contra! c
  --> c : ‖posn u q - posn u p‖ < 1  ⊢ False
  have k k : ∃ a : ℕ, a < 3 ∧ q k = p k+a-1 := by
    have h := abs_lt.1 ((PiLp.norm_apply_le _ k).trans_lt c)
    --> h : -1 < (posn u q - posn u p).ofLp k ∧ (posn u q - posn u p).ofLp k < 1
    simp only [posn, PiLp.sub_apply] at h
    --> h : -1 < half * ↑(q k) + 1 + amp * u q k - (half * ↑(p k) + 1 + amp * u p k) ∧ half * ↑(q k) + 1 + amp * u q k - (half * ↑(p k) + 1 + amp * u p k) < 1
    have a := abs_le.1 (hp.bd2 F k); have b := abs_le.1 (hq.bd2 F k)
    --> a : -(half - 0.5) ≤ amp * u p k ∧ amp * u p k ≤ half - 0.5
    --> b : -(half - 0.5) ≤ amp * u q k ∧ amp * u q k ≤ half - 0.5
    have := F.l4.2.2.2.1
    --> this : 0.7 ≤ half
    have : q k < p k+2 ∧ p k < q k+2 := by rify; /-> ⊢ ↑(q k) < ↑(p k) + 2 ∧ ↑(p k) < ↑(q k) + 2 -/ constructor <;> refine lt_of_mul_lt_mul_left (a := half) ?_ ?_ <;> linarith [h.1, h.2, a.1, a.2, b.1, b.2]
    exact ⟨(q k-p k+1).toNat, by omega⟩
  obtain ⟨a,a3,ea⟩ := k 0; obtain ⟨b,b3,eb⟩ := k 1; obtain ⟨d,d3,ed⟩ := k 2
  --> a : ℕ;  a3 : a < 3;  ea : q 0 = p 0 + ↑a - 1;  b : ℕ;  b3 : b < 3;  eb : q 1 = p 1 + ↑b - 1;  d : ℕ
  --> d3 : d < 3;  ed : q 2 = p 2 + ↑d - 1
  have n := mt z3ext n
  --> n : ¬(p 0 = q 0 ∧ p 1 = q 1 ∧ p 2 = q 2)
  have o : a%2+b%2+d%2 = 1 := by omega
  obtain ⟨h,r⟩ := (F.l3 a a3 b b3 d d3).resolve_left (not_not.2 o)
  --> h : pick a b d < 6
  --> r : dd (pick a b d) 0 = a ∧ dd (pick a b d) 1 = b ∧ dd (pick a b d) 2 = d ∨ dd (pick a b d) 0 + a = 2 ∧ dd (pick a b d) 1 + b = 2 ∧ dd (pick a b d) 2 + d = 2
  generalize pick a b d = e at *
  --> e : ℕ;  h : e < 6
  --> r : dd e 0 = a ∧ dd e 1 = b ∧ dd e 2 = d ∨ dd e 0 + a = 2 ∧ dd e 1 + b = 2 ∧ dd e 2 + d = 2
  have D : dz e 0^2+dz e 1^2+dz e 2^2 = 2 := by
    have : ∀ a : ℕ, a < 3 → (a-1:ℤ)^2 = 1-a%2 := by decide
    simp only [dz, Fin.val_zero, Fin.val_one, Fin.val_two]
    --> ⊢ (↑(dd e 0) - 1) ^ 2 + (↑(dd e 1) - 1) ^ 2 + (↑(dd e 2) - 1) ^ 2 = 2
    clear ep eq n ea eb ed
    --> n : p ≠ q
    rw [this, this, this] <;> omega
  rcases r with r|r
  --> r : dd e 0 = a ∧ dd e 1 = b ∧ dd e 2 = d
  · rw [show q = p+dz e from z3ext (by simp [dz]; omega)] at c; /-> c : ‖posn u (p + dz e) - posn u p‖ < 1 -/ linarith [bond F hp h D]
  --> r : dd e 0 + a = 2 ∧ dd e 1 + b = 2 ∧ dd e 2 + d = 2
  · rw [norm_sub_rev, show p = q+dz e from z3ext (by simp [dz]; omega)] at c; /-> c : ‖posn u (q + dz e) - posn u q‖ < 1 -/ linarith [bond F hq h D]
lemma mp_flat : MeasurePreserving fun (x : Fin N → Space) (j : Fin N × Fin 3) => x j.1 j.2 := by
  refine ⟨by fun_prop, (Measure.pi_eq fun s m => ?_).symm⟩
  --> s : (i : Fin N × Fin 3) → Set ((fun x => ℝ) i.2);  m : ∀ (i : Fin N × Fin 3), MeasurableSet (s i)
  --> ⊢ (Measure.map (fun x j => (x j.1).ofLp j.2) volume) (Set.univ.pi s) = ∏ i, volume (s i)
  rw [Measure.map_apply (by fun_prop) (.univ_pi m)]
  --> ⊢ volume ((fun x j => (x j.1).ofLp j.2) ⁻¹' Set.univ.pi s) = ∏ i, volume (s i)
  trans volume (Set.univ.pi fun i => (WithLp.ofLp ⁻¹' Set.univ.pi fun k => s (i,k) : Set Space))
  --> ⊢ … = volume (Set.univ.pi fun i => WithLp.ofLp ⁻¹' Set.univ.pi fun k => s (i, k))
  · congr 1; ext x; /-> x : Fin N → Space  ⊢ x ∈ (fun x j => (x j.1).ofLp j.2) ⁻¹' Set.univ.pi s ↔ x ∈ Set.univ.pi … -/ simp
  --> ⊢ volume (Set.univ.pi fun i => WithLp.ofLp ⁻¹' Set.univ.pi fun k => s (i, k)) = ∏ i, volume (s i)
  rw [volume_pi_pi, Fintype.prod_prod_type]; congr 1; ext i
  --> i : Fin N  ⊢ volume (WithLp.ofLp ⁻¹' Set.univ.pi fun k => s (i, k)) = ∏ y, volume (s (i, y))
  rw [(PiLp.volume_preserving_ofLp _).measure_preimage (MeasurableSet.univ_pi fun _ => m _).nullMeasurableSet, volume_pi_pi]
lemma Zlow (F : Facts) (inj : s.Injective) (par : ∀ i, (s i 0+s i 1+s i 2)%2 = 0) {n : ℕ} (bd : ∀ i k, 0 ≤ s i k ∧ s i k ≤ 2*n) {L} (hL : 2*half*n+2 ≤ L) :
    N.factorial*(amp^3*exp ent)^N ≤ partitionFunction N L := by
  obtain ⟨-,-,a0,h0,h1,-⟩ := F.l4
  --> a0 : 0 < amp;  h0 : 0.7 ≤ half;  h1 : half ≤ 0.77
  let B (σ : Equiv.Perm (Fin N)) := allowed N L ∩ {x | ∀ i k, |x (σ i) k-(half*s i k+1)| ≤ 0.3}
  have m σ : MeasurableSet (B σ) := (allowed_closed N L).measurableSet.inter (by
    --> σ : Equiv.Perm (Fin N)
    --> ⊢ MeasurableSet {x | ∀ (i : Fin N) (k : Fin 3), |(x (σ i)).ofLp k - (half * ↑(s i k) + 1)| ≤ 0.3}
    simp only [Set.setOf_forall]; /-> ⊢ MeasurableSet (⋂ i, ⋂ i_1, {x | |(x (σ i)).ofLp i_1 - (half * ↑(s i i_1) + 1)| ≤ 0.3}) -/ exact .iInter fun i => .iInter fun k => measurableSet_le (by fun_prop) (by fun_prop))
  have v1 : ENNReal.ofReal ((amp^3*exp ent)^N) ≤ volume (B 1) := by
    let T (y : Fin N × Fin 3 → ℝ) (i : Fin N) : Space := posn 0 (s i)+WithLp.toLp 2 fun k => y (i,k)
    have mT : Measurable T := by fun_prop
    have e : volume (T ⁻¹' B 1) = volume (B 1) := by
      rw [← mp_flat.measure_preimage (mT (m 1)).nullMeasurableSet]; /-> ⊢ volume ((fun x j => (x j.1).ofLp j.2) ⁻¹' T ⁻¹' B 1) = volume (B 1) -/ exact measure_preimage_add volume (fun i => posn 0 (s i)) (B 1)
    rw [← e]
    --> ⊢ ENNReal.ofReal ((amp ^ 3 * rexp ent) ^ N) ≤ volume (T ⁻¹' B 1)
    refine le_trans ?_ (measure_mono (s := (amp•TM s).toLin' '' {z | ∀ i, Ok (uf s z) (s i) 1}) (Set.image_subset_iff.2 fun z h => ?_))
    --> ⊢ … ≤ volume (⇑(Matrix.toLin' (amp • TM s)) '' {z | ∀ (i : Fin N), Ok (uf s z) (s i) 1})
    · rw [Measure.addHaar_image_linearMap, LinearMap.det_toLin', Matrix.det_smul, TM_det inj, mul_pow, ENNReal.ofReal_mul (by positivity), ← exp_nat_mul]
      --> ⊢ ENNReal.ofReal ((amp ^ 3) ^ N) * ENNReal.ofReal (rexp (↑N * ent)) ≤ ENNReal.ofReal |amp ^ Fintype.card (Fin N × Fin 3) * 1| * volume …
      exact mul_le_mul' (by simp [abs_of_pos a0, pow_mul']) (vol_ok F inj)
    --> z : Fin N × Fin 3 → ℝ;  h : z ∈ {z | ∀ (i : Fin N), Ok (uf s z) (s i) 1}
    --> ⊢ z ∈ ⇑(Matrix.toLin' (amp • TM s)) ⁻¹' T ⁻¹' B 1
    have : T ((amp•TM s).toLin' z) = fun i => posn (uf s z) (s i) := by ext i k; /-> i : Fin N;  k : Fin 3  ⊢ (T ((Matrix.toLin' (amp • TM s)) z) i).ofLp k = (posn (uf s z) (s i)).ofLp k -/ simp [T, posn, uf, Matrix.mulVec, dotProduct, TM, mul_sum, mul_assoc]
    simp only [Set.mem_preimage, this]
    --> ⊢ (fun i => posn (uf s z) (s i)) ∈ B 1
    refine ⟨⟨fun i k => ?_, fun i j n => apart F (h j) (h i) (inj.ne n.symm) (par j) (par i)⟩, fun i k => ?_⟩
    --> i : Fin N;  k : Fin 3  ⊢ ((fun i => posn (uf s z) (s i)) i).ofLp k ∈ Set.Icc 0 L
    all_goals have ⟨b1,b2⟩ := abs_le.1 ((h i).bd2 F k); have ⟨c,d⟩ := bd i k; rify at c d; simp only [posn, abs_le, Equiv.Perm.one_apply]; constructor <;> nlinarith
  have v2 σ : volume (B 1) ≤ volume (B σ) := by
    rw [← (volume_measurePreserving_piCongrLeft (fun _ => Space) σ.symm).symm.measure_preimage (m σ).nullMeasurableSet]
    --> ⊢ volume (B 1) ≤ volume (⇑(MeasurableEquiv.piCongrLeft (fun x => Space) (Equiv.symm σ)).symm ⁻¹' B σ)
    refine measure_mono fun x h => ?_
    --> x : Fin N → Space;  h : x ∈ B 1
    --> ⊢ x ∈ ⇑(MeasurableEquiv.piCongrLeft (fun x => Space) (Equiv.symm σ)).symm ⁻¹' B σ
    change (fun i => x (σ.symm i)) ∈ B σ
    exact ⟨⟨fun i => h.1.1 _, fun i j n => h.1.2 _ _ (by simpa)⟩, by simpa using h.2⟩
  rw [partitionFunction, ← ENNReal.ofReal_le_iff_le_toReal all_fin]
  --> ⊢ ENNReal.ofReal (↑N.factorial * (amp ^ 3 * rexp ent) ^ N) ≤ volume (allowed N L)
  refine le_trans ?_ (measure_mono (Set.iUnion_subset (s := B) fun _ => Set.inter_subset_left))
  --> ⊢ ENNReal.ofReal (↑N.factorial * (amp ^ 3 * rexp ent) ^ N) ≤ volume (⋃ i, B i)
  rw [measure_iUnion ?_ m]
  --> ⊢ ENNReal.ofReal (↑N.factorial * (amp ^ 3 * rexp ent) ^ N) ≤ ∑' (i : Equiv.Perm (Fin N)), volume (B i)
  · refine le_trans (le_of_eq ?_) (ENNReal.tsum_le_tsum fun σ => v1.trans (v2 σ))
    --> ⊢ … = ∑' (a : Equiv.Perm (Fin N)), ENNReal.ofReal ((amp ^ 3 * rexp ent) ^ N)
    simp [Fintype.card_perm]
  --> ⊢ Pairwise (Function.onFun Disjoint B)
  refine fun σ τ n => Set.disjoint_left.2 fun x a b => n (Equiv.ext fun i => ?_)
  --> bd : ∀ (i : Fin N) (k : Fin 3), 0 ≤ s i k ∧ s i k ≤ 2 * ↑n✝;  hL : 2 * half * ↑n✝ + 2 ≤ L
  --> σ τ : Equiv.Perm (Fin N);  n : σ ≠ τ;  x : Fin N → Space;  a : x ∈ B σ;  b : x ∈ B τ;  i : Fin N
  --> ⊢ σ i = τ i
  rw [← τ.symm_apply_eq]; apply inj; ext k
  --> k : Fin 3  ⊢ s ((Equiv.symm τ) (σ i)) k = s i k
  have ⟨a1,a2⟩ := abs_le.1 (a.2 i k); have ⟨b1,b2⟩ := abs_le.1 (b.2 (τ.symm (σ i)) k)
  --> a1 : -0.3 ≤ (x (σ i)).ofLp k - (half * ↑(s i k) + 1)
  --> a2 : (x (σ i)).ofLp k - (half * ↑(s i k) + 1) ≤ 0.3
  --> b1 : -0.3 ≤ (x (τ ((Equiv.symm τ) (σ i)))).ofLp k - (half * ↑(s ((Equiv.symm τ) (σ i)) k) + 1)
  --> b2 : (x (τ ((Equiv.symm τ) (σ i)))).ofLp k - (half * ↑(s ((Equiv.symm τ) (σ i)) k) + 1) ≤ 0.3
  rw [τ.apply_symm_apply] at b1 b2
  --> b1 : -0.3 ≤ (x (σ i)).ofLp k - (half * ↑(s ((Equiv.symm τ) (σ i)) k) + 1)
  --> b2 : (x (σ i)).ofLp k - (half * ↑(s ((Equiv.symm τ) (σ i)) k) + 1) ≤ 0.3
  apply le_antisymm <;> apply Int.le_of_lt_add_one <;> rify <;> refine lt_of_mul_lt_mul_left (a := half) ?_ ?_ <;> linarith
end
lemma sites (n : ℕ) : ∃ s : Fin (4*n^3) → Z3, s.Injective ∧ (∀ i, (s i 0+s i 1+s i 2)%2 = 0) ∧ ∀ i k, 0 ≤ s i k ∧ s i k ≤ 2*n := by
  have e : Fin (4*n^3) ≃ Fin (2*n) × Fin (2*n) × Fin n := Fintype.equivOfCardEq (by simp; /-> ⊢ 4 * n ^ 3 = 2 * n * (2 * n * n) -/ ring)
  let f (p : Fin (2*n) × Fin (2*n) × Fin n) : Z3 := ![p.1.val, p.2.1.val, 2*p.2.2.val+(p.1.val+p.2.1.val)%2]
  refine ⟨f ∘ e, .comp (fun p q h => ?_) e.injective, fun i => ?_, fun i k => ?_⟩
  --> p q : Fin (2 * n) × Fin (2 * n) × Fin n;  h : f p = f q  ⊢ p = q
  · simp [f] at h; /-> h : ↑p.1 = ↑q.1 ∧ ↑p.2.1 = ↑q.2.1 ∧ 2 * ↑↑p.2.2 + (↑↑p.1 + ↑↑p.2.1) % 2 = 2 * ↑↑q.2.2 + (↑↑q.1 + ↑↑q.2.1) % 2 -/ ext <;> omega
  --> i : Fin (4 * n ^ 3)  ⊢ ((f ∘ ⇑e) i 0 + (f ∘ ⇑e) i 1 + (f ∘ ⇑e) i 2) % 2 = 0
  · simp [f]; /-> ⊢ 2 ∣ ↑↑(e i).1 + ↑↑(e i).2.1 + (2 * ↑↑(e i).2.2 + (↑↑(e i).1 + ↑↑(e i).2.1) % 2) -/ omega
  --> i : Fin (4 * n ^ 3);  k : Fin 3  ⊢ 0 ≤ (f ∘ ⇑e) i k ∧ (f ∘ ⇑e) i k ≤ 2 * ↑n
  fin_cases k <;> simp [f] <;> omega
theorem upper (F : Facts) (H : ZUp fex) {P} (h : log (4/1.56^3*amp^3)-1+ent+fex+P*(1.56^3-(2*half+0.000001)^3)/4 > 0.000001) : ¬ Claim P := by
  intro C
  --> C : Claim P  ⊢ False
  obtain ⟨-,-,a0,h0,h1,-⟩ := F.l4
  --> a0 : 0 < amp;  h0 : 0.7 ≤ half;  h1 : half ≤ 0.77
  obtain ⟨n,C,H,n0⟩ := ((C ((2*half+0.000001)/1.56) ⟨by positivity, by rw [div_lt_one] <;> linarith⟩ 0.000001 (by norm_num)).and ((tend156.eventually H).and (eventually_ge_atTop 2000000))).exists
  --> n : ℕ
  --> C : partitionFunction (4 * n ^ 3) ((2 * half + 1e-6) / 1.56 * (1.56 * ↑n)) ≤ partitionFunction (4 * n ^ 3) (1.56 * ↑n) * rexp (1e-6 * ↑n ^ 3 - P * (1 - ((2 * half + 1e-6) / 1.56) ^ 3) * (1.56 * ↑n) ^ 3)
  --> H : ∀ (N : ℕ), 1.05362 * (1.56 * ↑n) ^ 3 ≤ ↑N → partitionFunction N (1.56 * ↑n) ≤ ((1.56 * ↑n) ^ 3 * rexp (-fex)) ^ N
  --> n0 : 2000000 ≤ n
  rify at n0
  --> n0 : 2000000 ≤ ↑n
  obtain ⟨s,a,b,c⟩ := sites n
  --> s : Fin (4 * n ^ 3) → Z3;  a : Function.Injective s
  --> b : ∀ (i : Fin (4 * n ^ 3)), (s i 0 + s i 1 + s i 2) % 2 = 0
  --> c : ∀ (i : Fin (4 * n ^ 3)) (k : Fin 3), 0 ≤ s i k ∧ s i k ≤ 2 * ↑n
  have k := (Zlow F a b c (by rw [← mul_assoc, div_mul_cancel₀ _ (by norm_num)]; linarith)).trans (C.trans (mul_le_mul_of_nonneg_right (H _ (dense n)) (exp_nonneg _)))
  --> k : ↑(4 * n ^ 3).factorial * (amp ^ 3 * rexp ent) ^ (4 * n ^ 3) ≤ ((1.56 * ↑n) ^ 3 * rexp (-fex)) ^ (4 * n ^ 3) * rexp (1e-6 * ↑n ^ 3 - P * (1 - ((2 * half + 1e-6) / 1.56) ^ 3) * (1.56 * ↑n) ^ 3)
  have n1 : (0:ℝ) < n := by linarith
  have eN : ((4*n^3:ℕ):ℝ) = 4*n^3 := by simp
  clear a b c s C H
  --> H : ZUp fex;  C : Claim P
  generalize 4*n^3 = N at *
  --> N : ℕ;  k : ↑N.factorial * (amp ^ 3 * rexp ent) ^ N ≤ ((1.56 * ↑n) ^ 3 * rexp (-fex)) ^ N * …
  --> eN : ↑N = 4 * ↑n ^ 3
  have st := pow_div_factorial_le_exp (4*n^3) (by positivity) N
  --> st : (4 * ↑n ^ 3) ^ N / ↑N.factorial ≤ rexp (4 * ↑n ^ 3)
  have st := log_le_log (by positivity) st
  --> st : log ((4 * ↑n ^ 3) ^ N / ↑N.factorial) ≤ log (rexp (4 * ↑n ^ 3))
  have k := log_le_log (by positivity) k
  --> k : log (↑N.factorial * (amp ^ 3 * rexp ent) ^ N) ≤ log (((1.56 * ↑n) ^ 3 * rexp (-fex)) ^ N * …)
  simp (disch := positivity) only [log_mul, log_div, log_pow, log_exp, eN] at st k h
  --> st : 4 * ↑n ^ 3 * (log 4 + ↑3 * log ↑n) - log ↑N.factorial ≤ 4 * ↑n ^ 3
  --> k : log ↑N.factorial + 4 * ↑n ^ 3 * (↑3 * log amp + ent) ≤ 4 * ↑n ^ 3 * (↑3 * (log 1.56 + log ↑n) + -fex) + …
  --> h : log 4 - ↑3 * log 1.56 + ↑3 * log amp - 1 + ent + fex + P * (1.56 ^ 3 - (2 * half + 1e-6) ^ 3) / 4 > 1e-6
  have := mul_lt_mul_of_pos_right h (pow_pos n1 3)
  --> this : 1e-6 * ↑n ^ 3 < (log 4 - ↑3 * log 1.56 + ↑3 * log amp - 1 + ent + fex + P * (1.56 ^ 3 - (2 * half + 1e-6) ^ 3) / 4) * ↑n ^ 3
  norm_num at this st k
  --> this : 1 / 1000000 * ↑n ^ 3 < (log 4 - 3 * log (39 / 25) + 3 * log amp - 1 + ent + fex + P * (59319 / 15625 - (2 * half + 1 / 1000000) ^ 3) / 4) * ↑n ^ 3
  --> st : 4 * ↑n ^ 3 * (log 4 + 3 * log ↑n) ≤ 4 * ↑n ^ 3 + log ↑N.factorial
  --> k : log ↑N.factorial + 4 * ↑n ^ 3 * (3 * log amp + ent) ≤ 4 * ↑n ^ 3 * (3 * (log (39 / 25) + log ↑n) + -fex) + (1 / 1000000 * ↑n ^ 3 - P * (1 - ((2 * half + 1 / 1000000) / (39 / 25)) ^ 3) * (39 / 25 * ↑n) ^ 3)
  linarith [pow_pos n1 3]
end
end PartLat

section PartCmp
open Finset Real Filter Numerics
open scoped Topology
noncomputable section
lemma expd (a t : ℝ) : HasDerivAt (fun t => exp (-a*t)) (-a*exp (-a*t)) t := ((hasDerivAt_id' t).const_mul (-a)).exp.congr_deriv (by ring)
lemma anti0 {f g : ℝ → ℝ} (d : ∀ t, HasDerivAt f (g t) t) {s t} (k : s ≤ t) (h : ∀ t, s ≤ t → g t ≤ 0) : f t ≤ f s :=
  antitoneOn_of_hasDerivWithinAt_nonpos (convex_Ici s) (fun t _ => (d t).continuousAt.continuousWithinAt) (fun t _ => (d t).hasDerivWithinAt) (fun t k => h t (interior_subset k)) (by simp) k k
lemma bary (S : Finset ℕ) (x w : ℕ → ℝ) {a} (a0 : 0 < a) (h : ∀ i ∈ S, 0 < x i ∧ a-x i ≠ 0) {t} (t0 : 0 ≤ t) :
    |∑ i ∈ S, w i/(a-x i)*(exp (-x i*t)-exp (-a*t))| ≤ √((∑ i ∈ S, ∑ j ∈ S, w i*w j/(x i+x j))/(2*a)) ∧
    |∑ i ∈ S, (w i/(a-x i)^2*(exp (-x i*t)-exp (-a*t))-w i/(a-x i)*(t*exp (-a*t)))| ≤ √((∑ i ∈ S, ∑ j ∈ S, w i*w j/(x i+x j))/(2*a))/a := by
  let p t := ∑ i ∈ S, w i*exp (-x i*t)
  let z t := ∑ i ∈ S, w i/(a-x i)*(exp (-x i*t)-exp (-a*t))
  let y t := ∑ i ∈ S, (w i/(a-x i)^2*(exp (-x i*t)-exp (-a*t))-w i/(a-x i)*(t*exp (-a*t)))
  let H t := ∑ i ∈ S, ∑ j ∈ S, w i*w j/(x i+x j)*(exp (-x i*t)*exp (-x j*t))
  have dH t : HasDerivAt H (-(p t*p t)) t := by
    simp only [p, sum_mul_sum, ← sum_neg_distrib]
    --> ⊢ HasDerivAt H (∑ x_1 ∈ S, ∑ x_2 ∈ S, -(w x_1 * rexp (-x x_1 * t) * (w x_2 * rexp (-x x_2 * t)))) t
    refine .fun_sum fun i hi => .fun_sum fun j hj => (((expd _ t).mul (expd _ t)).const_mul _).congr_deriv ?_
    --> i : ℕ;  hi : i ∈ S;  j : ℕ;  hj : j ∈ S
    --> ⊢ w i * w j / (x i + x j) * (-x i * rexp (-x i * t) * rexp (-x j * t) + rexp (-x i * t) * (-x j * rexp (-x j * t))) = -(w i * rexp (-x i * t) * (w j * rexp (-x j * t)))
    have := (h i hi).1; have := (h j hj).1; field_simp; /-> this✝ : 0 < x i;  this : 0 < x j  ⊢ w i * w j * (-x i + -x j) = -(w i * w j * (x i + x j)) -/ ring
  have dz t : HasDerivAt z (p t-a*z t) t := by
    simp only [p, z, mul_sum, ← sum_sub_distrib]
    --> ⊢ HasDerivAt (fun t => ∑ i ∈ S, w i / (a - x i) * (rexp (-x i * t) - rexp (-a * t))) (∑ x_1 ∈ S, (w x_1 * rexp (-x x_1 * t) - a * (w x_1 / (a - x x_1) * (rexp (-x x_1 * t) - rexp (-a * t))))) t
    refine .fun_sum fun i hi => (((expd _ t).sub (expd _ t)).const_mul _).congr_deriv ?_
    --> i : ℕ;  hi : i ∈ S
    --> ⊢ w i / (a - x i) * (-x i * rexp (-x i * t) - -a * rexp (-a * t)) = w i * rexp (-x i * t) - a * (w i / (a - x i) * (rexp (-x i * t) - rexp (-a * t)))
    have := (h i hi).2; field_simp; /-> this : a - x i ≠ 0  ⊢ w i * (-(x i * rexp (-(x i * t))) - -(a * rexp (-(a * t)))) = w i * ((a - x i) * rexp (-(x i * t)) - a * (rexp (-(x i * t)) - rexp (-(a * t)))) -/ ring
  have dy t : HasDerivAt y (z t-a*y t) t := by
    simp only [y, z, mul_sum, ← sum_sub_distrib]
    --> ⊢ HasDerivAt (fun t => ∑ i ∈ S, (w i / (a - x i) ^ 2 * (rexp (-x i * t) - rexp (-a * t)) - w i / (a - x i) * (t * rexp (-a * t)))) (∑ x_1 ∈ S, (w x_1 / (a - x x_1) * (rexp (-x x_1 * t) - rexp (-a * t)) - a * (w x_1 / (a - x x_1) ^ 2 * (rexp (-x x_1 * t) - rexp (-a * t)) - w x_1 / (a - x x_1) * (t * rexp (-a * t))))) t
    refine .fun_sum fun i hi => ((((expd _ t).sub (expd _ t)).const_mul _).sub (((hasDerivAt_id' t).mul (expd _ t)).const_mul _)).congr_deriv ?_
    --> i : ℕ;  hi : i ∈ S
    --> ⊢ w i / (a - x i) ^ 2 * (-x i * rexp (-x i * t) - -a * rexp (-a * t)) - w i / (a - x i) * (1 * rexp (-a * t) + t * (-a * rexp (-a * t))) = w i / (a - x i) * (rexp (-x i * t) - rexp (-a * t)) - a * …
    have := (h i hi).2; field_simp; /-> this : a - x i ≠ 0  ⊢ w i * (-(x i * rexp (-(x i * t))) - -(a * rexp (-(a * t))) - (a - x i) * rexp (-(a * t)) * (1 + -(a * t))) = w i * ((a - x i) * (rexp (-(x i * t)) - rexp (-(a * t))) - a * (rexp (-(x i * t)) - rexp (-(a * t)) - (a - x i) * t * rexp (-(a * t)))) -/ ring
  have T i hi : Tendsto (fun t => exp (-x i*t)) atTop (𝓝 0) := tendsto_exp_atBot.comp (tendsto_id.const_mul_atTop_of_neg (neg_neg_of_pos (h i hi).1))
  have T : Tendsto H atTop _ := tendsto_finset_sum _ fun i hi => tendsto_finset_sum _ fun j hj => ((T i hi).mul (T j hj)).const_mul _
  --> T : Tendsto H atTop (𝓝 (∑ c ∈ S, ∑ c_1 ∈ S, w c * w c_1 / (x c + x c_1) * (0 * 0)))
  have H0 t : 0 ≤ H t := by
    simpa using le_of_tendsto T ((eventually_ge_atTop t).mono fun s k => anti0 dH k fun _ _ => neg_nonpos.2 (mul_self_nonneg _))
  have k t (t0 : 0 ≤ t) : |z t| ≤ √((∑ i ∈ S, ∑ j ∈ S, w i*w j/(x i+x j))/(2*a)) := by
    have := anti0 (fun t => (((dz t).fun_mul (dz t)).mul_const (2*a)).fun_add (dH t)) t0 fun t _ => by linarith [sq_nonneg (p t-2*a*z t)]
    --> this : z t * z t * (2 * a) + H t ≤ z 0 * z 0 * (2 * a) + H 0
    refine abs_le_sqrt ((le_div_iff₀ (by positivity)).2 (le_trans (by linarith [H0 t]) (this.trans (by simp [z, H]))))
  refine ⟨k t t0, ?_⟩
  --> ⊢ |∑ i ∈ S, (w i / (a - x i) ^ 2 * (rexp (-x i * t) - rexp (-a * t)) - w i / (a - x i) * (t * rexp (-a * t)))| ≤ √((∑ i ∈ S, ∑ j ∈ S, w i * w j / (x i + x j)) / (2 * a)) / a
  generalize √_ = Z at k ⊢
  --> Z : ℝ;  k : ∀ (t : ℝ), 0 ≤ t → |z t| ≤ Z
  --> ⊢ |∑ i ∈ S, (w i / (a - x i) ^ 2 * (rexp (-x i * t) - rexp (-a * t)) - w i / (a - x i) * (t * rexp (-a * t)))| ≤ Z / a
  have Z0 : 0 ≤ Z/a := div_nonneg ((abs_nonneg _).trans (k t t0)) a0.le
  have l (c : ℝ) (hc : |c| = 1) : c*y t ≤ Z/a := by
    have := anti0 (fun t => (((dy t).const_mul c).sub_const (Z/a)).fun_mul (expd (-a) t)) t0 fun t h => by
      --> t0 : 0 ≤ t✝;  h : 0 ≤ t
      --> ⊢ c * (z t - a * y t) * rexp (- -a * t) + (c * y t - Z / a) * (- -a * rexp (- -a * t)) ≤ 0
      have : c*z t ≤ Z/a*a := (le_abs_self _).trans (by simpa [hc, a0.ne'] using k t h)
      linarith [mul_le_mul_of_nonneg_right this (exp_nonneg (- -a*t))]
    --> this : (c * y t - Z / a) * rexp (- -a * t) ≤ (c * y 0 - Z / a) * rexp (- -a * 0)
    rw [show y 0 = 0 by simp [y]] at this; simp at this
    --> this : (c * y t - Z / a) * rexp (a * t) ≤ -(Z / a)
    nlinarith [exp_pos (a*t)]
  exact abs_le.2 ⟨by linarith [l (-1) (by simp)], by linarith [l 1 (by simp)]⟩
lemma perr_le {f f' g g' m e M E : ℝ} (a : |f| ≤ m) (b : |f-f'| ≤ e) (c : |g| ≤ M) (d : |g-g'| ≤ E) : |f*g-f'*g'| ≤ perr m e M E := by
  rw [show f*g-f'*g' = (f-f')*(g-(g-g'))+f*(g-g') by ring]
  --> ⊢ |(f - f') * (g - (g - g')) + f * (g - g')| ≤ perr m e M E
  simp only [← norm_eq_abs] at *
  --> a : ‖f‖ ≤ m;  b : ‖f - f'‖ ≤ e;  c : ‖g‖ ≤ M;  d : ‖g - g'‖ ≤ E
  --> ⊢ ‖(f - f') * (g - (g - g')) + f * (g - g')‖ ≤ perr m e M E
  exact norm_add_le_of_le (norm_mul_le_of_le b (norm_sub_le_of_le c d)) (norm_mul_le_of_le a d)
def bs (s i : ℕ) (t : ℝ) := exp (-(nd s i-gam s)*t)
def xf (n j : ℕ) (p q t : ℝ) := (p+q*t)*exp (-(par n j-gam (j/2))*t)
def xa (n j : ℕ) (p q t : ℝ) := ∑ i ∈ range (nD (j/2)), xc n j p q i*bs (j/2) i t
def ten (T : ℕ → ℕ → ℕ → ℝ) (R S U : ℝ) := ∑ i ∈ range (nD 0), ∑ j ∈ range (nD 0), ∑ k ∈ range (nD 1), T i j k*(bs 0 i R*(bs 0 j S*bs 1 k U))
def GG (n : ℕ) (R S U : ℝ) := xf n 0 1 0 R*(xf n 1 1 0 S*xf n 2 (par n 3) (par n 6) U)+xf n 0 0 (par n 4) R*(xf n 1 1 0 S*xf n 2 1 0 U)+xf n 0 1 0 R*(xf n 1 0 (par n 5) S*xf n 2 1 0 U)
def GT1 (n i j k : ℕ) := xA0 i n*xB0 j n*xC1 k n+xA1 i n*xB0 j n*xC0 k n+xA0 i n*xB1 j n*xC0 k n
def wt (R S U : ℝ) := exp (-0.28*R-0.28*S+0.04*U)
def bt (R S U : ℝ) := ∑ k ∈ range (nD 1), (∑ i ∈ range (nD 0), exp (-nd 0 i*R)*∑ j ∈ range (nD 0), TT i j k*exp (-nd 0 j*S))*exp (-nd 1 k*U)
def err2 := 2*err1+nD 0*(nD 0*0.000000000003)
lemma halfsum (n : ℕ) (f : ℕ → ℕ → ℝ) : ∑ m ∈ range n, ∑ l ∈ range n, f m l = ∑ m ∈ range n, ∑ l ∈ range (m+1), (if l = m then 1/2 else 1)*(f m l+f l m) := by
  induction n with
  | zero => simp
  | succ n ih =>
    conv_rhs => rw [sum_range_succ, ← ih, sum_range_succ]; arg 2; rw [sum_congr rfl fun l h => by rw [if_neg (mem_range.1 h).ne]]
    simp [sum_range_succ, sum_add_distrib]; ring
lemma tri_symm (t a b R S U) : tri t a b R S U = tri t b a S R U := by
  unfold tri; generalize a/_ = A; generalize b/_ = B
  --> A B : ℝ  ⊢ pf t b * (pf t a * tri0 t A B R S U) = pf t a * (pf t b * tri0 t B A S R U)
  rw [mul_left_comm, tri0, tri0, add_comm B]; congr 5 <;> ring
lemma GG_eq (n R S U) : wq n*tri (tau (ik n+1)) (wa (ik n) (im n)) (wa (ik n) (il n)) R S U = wt R S U*GG n R S U := by
  trans (par n 3+par n 4*R+par n 5*S+par n 6*U)*exp (-(par n 0*R+par n 1*S+par n 2*U))
  --> ⊢ … = (par n 3 + par n 4 * R + par n 5 * S + par n 6 * U) * rexp (-(par n 0 * R + par n 1 * S + par n 2 * U))
  · simp only [par, par1, tri, ← pf.eq_1]
    generalize tau _ = t; generalize wa _ (im n)/_ = a; generalize wa _ (il n)/_ = b
    --> t a b : ℝ  ⊢ (long)
    simp only [par0, tri0, reduceIte, Nat.reduceEqDiff, OfNat.ofNat_ne_zero, one_ne_zero]
    generalize 1+2*t*(a+b) = D
    --> D : ℝ  ⊢ (long)
    rw [show -(a*(1+R)+b*(1+S)+2*t*a*b*(1+U))/D = -(a+b+2*t*a*b)/D+ -(a/D*R+b/D*S+2*t*a*b/D*U) by ring, exp_add]; ring
  --> ⊢ (par n 3 + par n 4 * R + par n 5 * S + par n 6 * U) * rexp (-(par n 0 * R + par n 1 * S + par n 2 * U)) = wt R S U * GG n R S U
  rw [show exp _ = wt R S U*(exp (-(par n 0-gam (0/2))*R)*exp (-(par n 1-gam (1/2))*S)*exp (-(par n 2-gam (2/2))*U)) by
    simp only [wt, ← exp_add]; congr 1; norm_num [gam]; /-> ⊢ -(par n 2 * U) + (-(par n 1 * S) + -(par n 0 * R)) = -(7 / 25 * R) - 7 / 25 * S + 1 / 25 * U + ((7 / 25 - par n 0) * R + (7 / 25 - par n 1) * S + (-(1 / 25) + -par n 2) * U) -/ ring]
  --> ⊢ … * (wt R S U * (rexp (-(par n 0 - gam (0 / 2)) * R) * rexp (-(par n 1 - gam (1 / 2)) * S) * rexp (-(par n 2 - gam (2 / 2)) * U))) = wt R S U * GG n R S U
  simp only [GG, xf]; ring
section
variable (F : Facts) {R S U : ℝ}
include F
lemma flat (f : ℕ → ℕ → ℕ → ℝ) : ∑ k ∈ range nK, (tau (k+1)-tau k)/2*∑ m ∈ range (nm k), ∑ l ∈ range (nm k), wc k m*wc k l*f k m l =
    ∑ q ∈ range nQ, wq q*(f (ik q) (im q) (il q)+f (ik q) (il q) (im q)) := by
  simp only [halfsum, mul_sum]
  --> ⊢ ∑ x ∈ range nK, ∑ x_1 ∈ range (nm x), ∑ i ∈ range (x_1 + 1), (tau (x + 1) - tau x) / 2 * ((if i = x_1 then 1 / 2 else 1) * (wc x x_1 * wc x i * f x x_1 i + wc x i * wc x x_1 * f x i x_1)) = …
  simp only [sum_sigma']
  --> ⊢ ∑ x ∈ (range nK).sigma fun a => (range (nm a)).sigma fun a => range (a + 1), (tau (x.fst + 1) - tau x.fst) / 2 * ((if x.snd.snd = x.snd.fst then 1 / 2 else 1) * (wc x.fst x.snd.fst * wc x.fst x.snd.snd * f x.fst x.snd.fst x.snd.snd + wc x.fst x.snd.snd * wc x.fst x.snd.fst * f x.fst x.snd.snd x.snd.fst)) = …
  symm
  --> ⊢ … = ∑ x ∈ (range nK).sigma fun a => (range (nm a)).sigma fun a => range (a + 1), (tau (x.fst + 1) - tau x.fst) / 2 * ((if x.snd.snd = x.snd.fst then 1 / 2 else 1) * (wc x.fst x.snd.fst * wc x.fst x.snd.snd * f x.fst x.snd.fst x.snd.snd + wc x.fst x.snd.snd * wc x.fst x.snd.fst * f x.fst x.snd.snd x.snd.fst))
  refine sum_nbij' (fun q => ⟨ik q, im q, il q⟩) (fun p => iq p.1 p.2.1 p.2.2) ?_ ?_ ?_ ?_ fun q _ => by simp only [wq]; /-> q : ℕ;  x✝ : q ∈ range nQ  ⊢ (if il q = im q then 1 / 2 else 1) * ((tau (ik q + 1) - tau (ik q)) / 2 * wc (ik q) (im q) * wc (ik q) (il q)) * … = (tau (ik q + 1) - tau (ik q)) / 2 * ((if il q = im q then 1 / 2 else 1) * (wc (ik q) (im q) * wc (ik q) (il q) * f (ik q) (im q) (il q) + wc (ik q) (il q) * wc (ik q) (im q) * f (ik q) (il q) (im q))) -/ ring
  --> ⊢ ∀ a ∈ range nQ, ⟨ik a, ⟨im a, il a⟩⟩ ∈ (range nK).sigma fun a => (range (nm a)).sigma fun a => range (a + 1)
  all_goals intro q h; simp only [mem_sigma, mem_range] at h ⊢
  --> q : ℕ;  h : q < nQ  ⊢ ik q < nK ∧ im q < nm (ik q) ∧ il q < im q + 1
  · simp only [F.h3 q h, and_self]
  --> q : (_ : ℕ) × (_ : ℕ) × ℕ;  h : q.fst < nK ∧ q.snd.fst < nm q.fst ∧ q.snd.snd < q.snd.fst + 1
  --> ⊢ iq q.fst q.snd.fst q.snd.snd < nQ
  · exact (F.h4 _ h.1 _ h.2.1 _ h.2.2).1
  --> q : ℕ;  h : q < nQ  ⊢ iq (ik q) (im q) (il q) = q
  · simp only [F.h3 q h]
  --> q : (_ : ℕ) × (_ : ℕ) × ℕ;  h : q.fst < nK ∧ q.snd.fst < nm q.fst ∧ q.snd.snd < q.snd.fst + 1
  --> ⊢ ⟨ik (iq q.fst q.snd.fst q.snd.snd), ⟨im (iq q.fst q.snd.fst q.snd.snd), il (iq q.fst q.snd.fst q.snd.snd)⟩⟩ = q
  · simp only [F.h4 _ h.1 _ h.2.1 _ h.2.2]
lemma xf_bd {n j} (hn : n < nQ) (hj : j < 3) (p q) {t} (t0 : 0 ≤ t) : |xf n j p q t| ≤ xm n j p q ∧ |xf n j p q t-xa n j p q t| ≤ xe n j p q := by
  obtain ⟨a0,s0,h⟩ := F.c2 n hn j hj
  --> a0 : gam (j / 2) < par n j;  s0 : s1 n j ≠ 0;  h : ∀ i < nD (j / 2), par n j ≠ nd (j / 2) i
  rw [← sub_pos] at a0
  --> a0 : 0 < par n j - gam (j / 2)
  have ⟨b1,b2⟩ := bary (range (nD (j/2))) (nd (j/2) ·-gam (j/2)) (bw (j/2)) a0 (fun i k => ⟨sub_pos.2 (F.c1 _ (by omega) i (mem_range.1 k)).1, by simpa [sub_eq_zero] using h i (mem_range.1 k)⟩) t0
  --> b1 : |∑ i ∈ range (nD (j / 2)), bw (j / 2) i / (par n j - gam (j / 2) - (nd (j / 2) i - gam (j / 2))) * (rexp (-(nd (j / 2) i - gam (j / 2)) * t) - rexp (-(par n j - gam (j / 2)) * t))| ≤ √((∑ i ∈ range (nD (j / 2)), ∑ j_1 ∈ range (nD (j / 2)), bw (j / 2) i * bw (j / 2) j_1 / (nd (j / 2) i - gam (j / 2) + (nd (j / 2) j_1 - gam (j / 2)))) / (2 * (par n j - gam (j / 2))))
  simp only [sub_sub_sub_cancel_right, mul_sub _ (exp _), sum_sub_distrib, ← sum_mul] at b1 b2
  --> b1 : |∑ x ∈ range (nD (j / 2)), bw (j / 2) x / (par n j - nd (j / 2) x) * rexp (-(nd (j / 2) x - gam (j / 2)) * t) - (∑ i ∈ range (nD (j / 2)), bw (j / 2) i / (par n j - nd (j / 2) i)) * rexp (-(par n j - gam (j / 2)) * t)| ≤ …
  rw [← H0, ← s1] at b1 b2; rw [← s2] at b2
  --> b1 : |… - s1 n j * rexp (-(par n j - gam (j / 2)) * t)| ≤ √(H0 (j / 2) / (2 * (par n j - gam (j / 2))))
  --> b2 : |∑ x ∈ range (nD (j / 2)), bw (j / 2) x / (par n j - nd (j / 2) x) ^ 2 * rexp (-(nd (j / 2) x - gam (j / 2)) * t) - s2 n j * rexp (-(par n j - gam (j / 2)) * t) - s1 n j * (t * rexp (-(par n j - gam (j / 2)) * t))| ≤ √(H0 (j / 2) / (2 * (par n j - gam (j / 2)))) / (par n j - gam (j / 2))
  simp only [xa, xc, div_mul_eq_mul_div _ (s1 n j) (bs ..), ← sum_div, add_mul, mul_assoc, sum_add_distrib, ← mul_sum]
  --> ⊢ |xf n j p q t| ≤ xm n j p q ∧ |xf n j p q t - ((p - q * s2 n j / s1 n j) * ∑ i ∈ range (nD (j / 2)), bw (j / 2) i / (par n j - nd (j / 2) i) * bs (j / 2) i t + q * ∑ i ∈ range (nD (j / 2)), bw (j / 2) i / (par n j - nd (j / 2) i) ^ 2 * bs (j / 2) i t) / s1 n j| ≤ xe n j p q
  unfold xf xm xe bs
  generalize par n j-gam (j/2) = a at *
  --> a : ℝ;  a0 : 0 < a;  b1 : |… - s1 n j * rexp (-a * t)| ≤ √(H0 (j / 2) / (2 * a))
  --> b2 : |… - s2 n j * rexp (-a * t) - s1 n j * (t * rexp (-a * t))| ≤ √(H0 (j / 2) / (2 * a)) / a
  --> ⊢ |(p + q * t) * rexp (-a * t)| ≤ |p| + |q| / (2 * a) ∧ |(p + q * t) * rexp (-a * t) - ((p - q * s2 n j / s1 n j) * ∑ i ∈ range (nD (j / 2)), … * rexp (-(nd (j / 2) i - gam (j / 2)) * t) + q * ∑ i ∈ range (nD (j / 2)), … * rexp (-(nd (j / 2) i - gam (j / 2)) * t)) / s1 n j| ≤ (|p - q * s2 n j / s1 n j| + |q| / a) * √(H0 (j / 2) / (2 * a)) / |s1 n j|
  constructor
  --> ⊢ |(p + q * t) * rexp (-a * t)| ≤ |p| + |q| / (2 * a)
  · rw [add_mul, mul_assoc, div_eq_mul_inv, ← mul_one |p|]
    --> ⊢ |p * rexp (-a * t) + q * (t * rexp (-a * t))| ≤ |p| * 1 + |q| * (2 * a)⁻¹
    refine (abs_add_le _ _).trans ?_
    --> ⊢ |p * rexp (-a * t)| + |q * (t * rexp (-a * t))| ≤ |p| * 1 + |q| * (2 * a)⁻¹
    rw [abs_mul, abs_mul q]; gcongr <;> rw [abs_of_nonneg (by positivity)]
    --> ⊢ rexp (-a * t) ≤ 1
    exact (bd_aux a0 t0).1
    --> ⊢ t * rexp (-a * t) ≤ (2 * a)⁻¹
    rw [neg_mul, exp_neg]; field_simp; /-> ⊢ t * a * 2 ≤ rexp (t * a) -/ nlinarith [quadratic_le_exp_of_nonneg (mul_nonneg t0 a0.le), sq_nonneg (t*a-1)]
  --> ⊢ |(p + q * t) * rexp (-a * t) - ((p - q * s2 n j / s1 n j) * ∑ i ∈ range (nD (j / 2)), bw (j / 2) i / (par n j - nd (j / 2) i) * rexp (-(nd (j / 2) i - gam (j / 2)) * t) + q * ∑ i ∈ range (nD (j / 2)), bw (j / 2) i / (par n j - nd (j / 2) i) ^ 2 * rexp (-(nd (j / 2) i - gam (j / 2)) * t)) / s1 n j| ≤ (|p - q * s2 n j / s1 n j| + |q| / a) * √(H0 (j / 2) / (2 * a)) / |s1 n j|
  simp only [← norm_eq_abs] at b1 b2 ⊢
  --> b1 : ‖…‖ ≤ √(H0 (j / 2) / (2 * a));  b2 : ‖…‖ ≤ √(H0 (j / 2) / (2 * a)) / a
  --> ⊢ ‖…‖ ≤ (‖p - q * s2 n j / s1 n j‖ + ‖q‖ / a) * √(H0 (j / 2) / (2 * a)) / ‖s1 n j‖
  convert div_le_div_of_nonneg_right (norm_add_le_of_le (norm_mul_le_of_le (le_refl ‖p-q*s2 n j/s1 n j‖) b1) (norm_mul_le_of_le (le_refl ‖q‖) b2)) (norm_nonneg (s1 n j)) using 1
  --> ⊢ instLE = partialOrder.toLE
  all_goals first | rfl | ring1 | skip
  --> ⊢ … = ‖(p - q * s2 n j / s1 n j) * (∑ x ∈ range (nD (j / 2)), bw (j / 2) x / (par n j - nd (j / 2) x) * rexp (-(nd (j / 2) x - gam (j / 2)) * t) - s1 n j * rexp (-a * t)) + q * (∑ x ∈ range (nD (j / 2)), bw (j / 2) x / (par n j - nd (j / 2) x) ^ 2 * rexp (-(nd (j / 2) x - gam (j / 2)) * t) - s2 n j * rexp (-a * t) - s1 n j * (t * rexp (-a * t)))‖ / ‖s1 n j‖
  rw [← norm_div, norm_sub_rev]; congr 1
  --> ⊢ … - (p + q * t) * rexp (-a * t) = (… + …) / s1 n j
  generalize Finset.sum _ (_ : ℕ → ℝ) = A; generalize Finset.sum _ (_ : ℕ → ℝ) = B
  --> A B : ℝ
  --> ⊢ ((p - q * s2 n j / s1 n j) * A + q * B) / s1 n j - (p + q * t) * rexp (-a * t) = ((p - q * s2 n j / s1 n j) * (A - s1 n j * rexp (-a * t)) + q * (B - s2 n j * rexp (-a * t) - s1 n j * (t * rexp (-a * t)))) / s1 n j
  field_simp; /-> ⊢ (p * s1 n j - q * s2 n j) * A + q * s1 n j * B - s1 n j ^ 2 * (p + q * t) * rexp (-(t * a)) = (p * s1 n j - q * s2 n j) * (A - s1 n j * rexp (-(t * a))) + q * s1 n j * (B - s2 n j * rexp (-(t * a)) - s1 n j * t * rexp (-(t * a))) -/ ring
variable (R0 : 0 ≤ R) (S0 : 0 ≤ S) (U0 : 0 ≤ U)
include R0 S0 U0
lemma GG_bd : |∑ n ∈ range nQ, (GG n R S U-ten (GT1 n) R S U)| ≤ err1 := by
  refine norm_sum_le_of_le (E := ℝ) _ fun n hn => ?_
  --> n : ℕ;  hn : n ∈ range nQ
  --> ⊢ ‖GG n R S U - ten (GT1 n) R S U‖ ≤ xe3 n 1 0 1 0 (par n 3) (par n 6) + xe3 n 0 (par n 4) 1 0 1 0 + xe3 n 1 0 0 (par n 5) 1 0
  rw [mem_range] at hn
  --> hn : n < nQ
  have k a b c d e f : ‖xf n 0 a b R*(xf n 1 c d S*xf n 2 e f U)-ten (fun i j k => xc n 0 a b i*xc n 1 c d j*xc n 2 e f k) R S U‖ ≤ xe3 n a b c d e f := by
    have A := xf_bd F hn (j := 0) (by simp) a b R0
    --> A : |xf n 0 a b R| ≤ xm n 0 a b ∧ |xf n 0 a b R - xa n 0 a b R| ≤ xe n 0 a b
    have B := xf_bd F hn (j := 1) (by simp) c d S0
    --> B : |xf n 1 c d S| ≤ xm n 1 c d ∧ |xf n 1 c d S - xa n 1 c d S| ≤ xe n 1 c d
    have C := xf_bd F hn (j := 2) (by simp) e f U0
    --> C : |xf n 2 e f U| ≤ xm n 2 e f ∧ |xf n 2 e f U - xa n 2 e f U| ≤ xe n 2 e f
    refine le_trans (le_of_eq ?_) (perr_le A.1 A.2 (norm_mul_le_of_le (α := ℝ) B.1 C.1) (perr_le B.1 B.2 C.1 C.2))
    --> ⊢ … = |xf n 0 a b R * (xf n 1 c d S * xf n 2 e f U) - xa n 0 a b R * (xa n 1 c d S * xa n 2 e f U)|
    rw [norm_eq_abs, xa, xa, xa, sum_mul_sum, sum_mul_sum]; simp only [mul_sum]; congr 2
    --> ⊢ … = ∑ x ∈ range (nD (0 / 2)), ∑ x_1 ∈ range (nD (1 / 2)), ∑ i ∈ range (nD (2 / 2)), xc n 0 a b x * bs (0 / 2) x R * (xc n 1 c d x_1 * bs (1 / 2) x_1 S * (xc n 2 e f i * bs (2 / 2) i U))
    exact sum_congr rfl fun _ _ => sum_congr rfl fun _ _ => sum_congr rfl fun _ _ => by simp only [Nat.reduceDiv]; /-> x✝⁴ : x✝⁵ ∈ range (nD (0 / 2));  x✝² : x✝³ ∈ range (nD (1 / 2));  x✝ : x✝¹ ∈ range (nD (2 / 2))  ⊢ xc n 0 a b x✝⁵ * xc n 1 c d x✝³ * xc n 2 e f x✝¹ * (bs 0 x✝⁵ R * (bs 0 x✝³ S * bs 1 x✝¹ U)) = xc n 0 a b x✝⁵ * bs 0 x✝⁵ R * (xc n 1 c d x✝³ * bs 0 x✝³ S * (xc n 2 e f x✝¹ * bs 1 x✝¹ U)) -/ ring
  refine le_trans (le_of_eq ?_) (norm_add_le_of_le (norm_add_le_of_le (k ..) (k ..)) (k ..))
  congr 1; simp only [GG, ten, GT1, add_mul, sum_add_distrib, xA0, xA1, xB0, xB1, xC0, xC1]; ring
lemma ten_bd0 (T) : |ten T R S U| ≤ (∑ i ∈ range (nD 0), ∑ j ∈ range (nD 0), ∑ k ∈ range (nD 1), |T i j k|)*exp (-0.04*U) := by
  simp only [sum_mul]
  --> ⊢ |ten T R S U| ≤ ∑ x ∈ range (nD 0), ∑ x_1 ∈ range (nD 0), ∑ i ∈ range (nD 1), |T x x_1 i| * rexp (-4e-2 * U)
  have c {i} (h : i ∈ range (nD 1)) : ‖bs 1 i U‖ ≤ exp (-0.04*U) := by
    rw [bs, norm_eq_abs, abs_exp]; gcongr; /-> ⊢ 4e-2 ≤ nd 1 i - gam 1 -/ simpa [gam] using (F.c1 1 (by simp) i (mem_range.1 h)).2
  have b {s i t} (h : i ∈ range (nD s)) (t0 : 0 ≤ t) (k : s < 2) : ‖bs s i t‖ ≤ 1 := by
    rw [bs, norm_eq_abs, abs_exp]; /-> ⊢ rexp (-(nd s i - gam s) * t) ≤ 1 -/ exact (bd_aux (sub_pos.2 (F.c1 s k i (mem_range.1 h)).1) t0).1
  refine norm_sum_le_of_le (E := ℝ) _ fun i hi => norm_sum_le_of_le _ fun j hj => norm_sum_le_of_le _ fun k hk => ?_
  --> i : ℕ;  hi : i ∈ range (nD 0);  j : ℕ;  hj : j ∈ range (nD 0);  k : ℕ;  hk : k ∈ range (nD 1)
  --> ⊢ ‖T i j k * (bs 0 i R * (bs 0 j S * bs 1 k U))‖ ≤ |T i j k| * rexp (-4e-2 * U)
  exact (norm_mul_le_of_le le_rfl (norm_mul_le_of_le (b hi R0 (by simp)) (norm_mul_le_of_le (b hj S0 (by simp)) (c hk)))).trans (by simp)
lemma ten_bd (T) : |ten T R S U| ≤ ∑ i ∈ range (nD 0), ∑ j ∈ range (nD 0), ∑ k ∈ range (nD 1), |T i j k| :=
  (ten_bd0 F R0 S0 U0 T).trans (mul_le_of_le_one_right (by positivity) (bd_aux (by norm_num) U0).1)
lemma compress (h : U ≤ 2*R+2*S+3) : trAll nK tau nm wc wa R S U ≤ bt R S U+1.15*err2*(mw R*mw S) ∧ (510 ≤ R+S → trAll nK tau nm wc wa R S U ≤ 1.15*err2*(mw R*mw S)) := by
  have e1 : bt R S U = wt R S U*ten TT R S U := by
    simp only [bt, ten, mul_sum, sum_mul]
    --> ⊢ ∑ x ∈ range (nD 1), ∑ x_1 ∈ range (nD 0), ∑ i ∈ range (nD 0), rexp (-nd 0 x_1 * R) * (TT x_1 i x * rexp (-nd 0 i * S)) * rexp (-nd 1 x * U) = ∑ x ∈ range (nD 0), ∑ x_1 ∈ range (nD 0), ∑ i ∈ range (nD 1), wt R S U * (TT x x_1 i * (bs 0 x R * (bs 0 x_1 S * bs 1 i U)))
    rw [sum_comm]; refine sum_congr rfl fun i _ => ?_
    --> i : ℕ;  x✝ : i ∈ range (nD 0)
    --> ⊢ ∑ x ∈ range (nD 1), ∑ i_1 ∈ range (nD 0), rexp (-nd 0 i * R) * (TT i i_1 x * rexp (-nd 0 i_1 * S)) * rexp (-nd 1 x * U) = ∑ x ∈ range (nD 0), ∑ i_1 ∈ range (nD 1), wt R S U * (TT i x i_1 * (bs 0 i R * (bs 0 x S * bs 1 i_1 U)))
    rw [sum_comm]; refine sum_congr rfl fun j _ => sum_congr rfl fun k _ => ?_
    --> j : ℕ;  x✝¹ : j ∈ range (nD 0);  k : ℕ;  x✝ : k ∈ range (nD 1)
    --> ⊢ rexp (-nd 0 i * R) * (TT i j k * rexp (-nd 0 j * S)) * rexp (-nd 1 k * U) = wt R S U * (TT i j k * (bs 0 i R * (bs 0 j S * bs 1 k U)))
    simp only [mul_left_comm _ (TT ..), mul_assoc, wt, bs, ← exp_add]; congr 2; norm_num [gam]; /-> ⊢ -(nd 0 i * R) + -(nd 0 j * S) + -(nd 1 k * U) = -(7 / 25 * R) - 7 / 25 * S + 1 / 25 * U + ((7 / 25 - nd 0 i) * R + ((7 / 25 - nd 0 j) * S + (-(1 / 25) + -nd 1 k) * U)) -/ ring
  have e2 : trAll nK tau nm wc wa R S U = wt R S U*∑ n ∈ range nQ, (GG n R S U+GG n S R U) := by
    simp only [trAll, tr1]; rw [flat F, mul_sum]; refine sum_congr rfl fun n _ => ?_
    --> n : ℕ;  x✝ : n ∈ range nQ
    --> ⊢ wq n * (tri (tau (ik n + 1)) (wa (ik n) (im n)) (wa (ik n) (il n)) R S U + tri (tau (ik n + 1)) (wa (ik n) (il n)) (wa (ik n) (im n)) R S U) = wt R S U * (GG n R S U + GG n S R U)
    rw [mul_add, GG_eq, tri_symm, GG_eq, mul_add, wt, wt]; congr 3; /-> ⊢ -0.28 * S - 0.28 * R + 4e-2 * U = -0.28 * R - 0.28 * S + 4e-2 * U -/ ring
  let D i j k := ∑ n ∈ range nQ, (GT1 n i j k+GT1 n j i k)-TT i j k
  have e3 : ten D R S U = ∑ n ∈ range nQ, (ten (GT1 n) R S U+ten (GT1 n) S R U)-ten TT R S U := by
    have e T : ten T S R U = ten (fun i j k => T j i k) R S U := by rw [ten, sum_comm]; /-> ⊢ ∑ y ∈ range (nD 0), ∑ x ∈ range (nD 0), ∑ k ∈ range (nD 1), T x y k * (bs 0 x S * (bs 0 y R * bs 1 k U)) = ten (fun i j k => T j i k) R S U -/ simp only [ten, mul_left_comm (bs _ _ S)]
    simp only [e]; /-> ⊢ ten D R S U = ∑ x ∈ range nQ, (ten (GT1 x) R S U + ten (fun i j k => GT1 x j i k) R S U) - ten TT R S U -/ simp only [ten, D, sub_mul, sum_mul, add_mul, sum_sub_distrib, sum_add_distrib, sum_comm (t := range nQ)]
  have e4 i j : ∑ k ∈ range (nD 1), |D i j k| = dev i j := sum_congr rfl fun k _ => by
    --> i j k : ℕ;  x✝ : k ∈ range (nD 1)
    --> ⊢ |D i j k| = |∑ n ∈ range nQ, ((fun n => xA0 i n * xB0 j n + xA0 j n * xB0 i n) n * xC1 k n + (fun n => xA1 i n * xB0 j n + xA1 j n * xB0 i n + xA0 i n * xB1 j n + xA0 j n * xB1 i n) n * xC0 k n) - TT i j k|
    simp only [D, GT1]; congr 3; ext n; /-> n : ℕ  ⊢ xA0 i n * xB0 j n * xC1 k n + xA1 i n * xB0 j n * xC0 k n + xA0 i n * xB1 j n * xC0 k n + (xA0 j n * xB0 i n * xC1 k n + xA1 j n * xB0 i n * xC0 k n + xA0 j n * xB1 i n * xC0 k n) = (xA0 i n * xB0 j n + xA0 j n * xB0 i n) * xC1 k n + (… + xA0 j n * xB1 i n) * xC0 k n -/ ring
  have b := (ten_bd F R0 S0 U0 D).trans (sum_le_sum fun i hi => sum_le_sum (g := fun _ => 0.000000000003) fun j hj => by
    --> i : ℕ;  hi : i ∈ range (nD 0);  j : ℕ;  hj : j ∈ range (nD 0)
    --> ⊢ ∑ k ∈ range (nD 1), |D i j k| ≤ 3e-12
    rw [mem_range] at hi hj
    --> hi : i < nD 0;  hj : j < nD 0
    rcases le_total j i with k|k
    --> k : j ≤ i
    · rw [e4]; /-> ⊢ dev i j ≤ 3e-12 -/ exact (F.c3 j hj i hi).resolve_left k.not_gt
    --> k : i ≤ j
    rw [show D i j = D j i by simp only [D, TT, max_comm i, min_comm i, add_comm (GT1 _ i _ _)], e4]; /-> ⊢ dev j i ≤ 3e-12 -/ exact (F.c3 i hi j hj).resolve_left k.not_gt)
  --> b : |ten D R S U| ≤ ∑ i ∈ range (nD 0), ∑ i ∈ range (nD 0), 3e-12
  have b1 := GG_bd F R0 S0 U0; have b2 := GG_bd F S0 R0 U0
  --> b1 : |∑ n ∈ range nQ, (GG n R S U - ten (GT1 n) R S U)| ≤ err1
  --> b2 : |∑ n ∈ range nQ, (GG n S R U - ten (GT1 n) S R U)| ≤ err1
  have p : 0 ≤ err2 := by have := (abs_nonneg _).trans b1; unfold err2; /-> this : 0 ≤ err1  ⊢ 0 ≤ 2 * err1 + ↑(nD 0) * (↑(nD 0) * 3e-12) -/ positivity
  have b3 : ∑ n ∈ range nQ, (GG n R S U+GG n S R U) ≤ ten TT R S U+err2 := by
    simp only [e3, sum_const, card_range, nsmul_eq_mul, sum_add_distrib, sum_sub_distrib, abs_le, err2] at b b1 b2 ⊢
    --> b : -(↑(nD 0) * (↑(nD 0) * 3e-12)) ≤ ∑ x ∈ range nQ, ten (GT1 x) R S U + ∑ x ∈ range nQ, ten (GT1 x) S R U - ten TT R S U ∧ ∑ x ∈ range nQ, ten (GT1 x) R S U + ∑ x ∈ range nQ, ten (GT1 x) S R U - ten TT R S U ≤ ↑(nD 0) * (↑(nD 0) * 3e-12)
    --> b1 : -err1 ≤ ∑ x ∈ range nQ, GG x R S U - ∑ x ∈ range nQ, ten (GT1 x) R S U ∧ ∑ x ∈ range nQ, GG x R S U - ∑ x ∈ range nQ, ten (GT1 x) R S U ≤ err1
    --> b2 : -err1 ≤ ∑ x ∈ range nQ, GG x S R U - ∑ x ∈ range nQ, ten (GT1 x) S R U ∧ ∑ x ∈ range nQ, GG x S R U - ∑ x ∈ range nQ, ten (GT1 x) S R U ≤ err1
    --> ⊢ ∑ x ∈ range nQ, GG x R S U + ∑ x ∈ range nQ, GG x S R U ≤ ten TT R S U + (2 * err1 + ↑(nD 0) * (↑(nD 0) * 3e-12))
    linarith [b.2, b1.2, b2.2]
  have w0 : 0 < wt R S U := exp_pos _
  have m1 := mw_pos R; have m2 := mw_pos S
  --> m1 : 0 < mw R;  m2 : 0 < mw S
  have w c (k : c ≤ 0.08*R+0.08*S+0.12-0.04*U) : wt R S U ≤ 1.14*exp (-c)*(mw R*mw S) := by
    have : exp 0.12 ≤ 1.14 := (exp_bound_div_one_sub_of_interval (by norm_num) (by norm_num)).trans (by norm_num)
    grw [← this]; simp only [wt, mw, ← exp_add, exp_le_exp]; /-> ⊢ -0.28 * R - 0.28 * S + 4e-2 * U ≤ 0.12 + -c + (-0.2 * R + -0.2 * S) -/ linarith
  constructor
  --> ⊢ trAll nK tau nm wc wa R S U ≤ bt R S U + 1.15 * err2 * (mw R * mw S)
  · grw [e2, b3, mul_add, ← e1, w 0 (by linarith)]; simp only [neg_zero, exp_zero]; /-> ⊢ bt R S U + 1.14 * 1 * (mw R * mw S) * err2 ≤ bt R S U + 1.15 * err2 * (mw R * mw S) -/ linarith [show 0 ≤ err2*(mw R*mw S) by positivity]
  --> ⊢ 510 ≤ R + S → trAll nK tau nm wc wa R S U ≤ 1.15 * err2 * (mw R * mw S)
  intro big
  --> big : 510 ≤ R + S
  have c4 : _ ≤ err2 := F.c4
  --> c4 : (∑ i ∈ range (nD 0), ∑ j ∈ range (nD 0), ∑ k ∈ range (nD 1), |TT i j k|) * rexp (-40) * 100 ≤ err2
  have : wt R S U*ten TT R S U ≤ (∑ i ∈ range (nD 0), ∑ j ∈ range (nD 0), ∑ k ∈ range (nD 1), |TT i j k|)*(exp (-40)*(mw R*mw S)) := by
    grw [(le_abs_self _).trans (ten_bd0 F R0 S0 U0 TT), mul_left_comm]
    --> ⊢ … * (wt R S U * rexp (-4e-2 * U)) ≤ (∑ i ∈ range (nD 0), ∑ j ∈ range (nD 0), ∑ k ∈ range (nD 1), |TT i j k|) * (rexp (-40) * (mw R * mw S))
    gcongr _*?_; simp only [wt, mw, ← exp_add, exp_le_exp]; /-> ⊢ -0.28 * R - 0.28 * S + 4e-2 * U + -4e-2 * U ≤ -40 + (-0.2 * R + -0.2 * S) -/ linarith
  grw [e2, b3, mul_add, this, w 0 (by linarith)]; simp only [neg_zero, exp_zero]
  --> ⊢ (∑ i ∈ range (nD 0), ∑ j ∈ range (nD 0), ∑ k ∈ range (nD 1), |TT i j k|) * (rexp (-40) * (mw R * mw S)) + 1.14 * 1 * (mw R * mw S) * err2 ≤ 1.15 * err2 * (mw R * mw S)
  linarith [mul_le_mul_of_nonneg_right c4 (mul_pos m1 m2).le]
end
end
end PartCmp

section PartEnc
open Finset Real Filter Numerics
noncomputable section
def En {ι : Type} (S : Finset ι) (w : ι → ℝ) (f : ℝ) (c : ι → ℝ) (e : ℝ) := ‖f-∑ i ∈ S, c i*w i‖ ≤ e
section
variable {ι κ : Type} {S : Finset ι} {T : Finset κ} {w c d : ι → ℝ} {f g e E : ℝ}
lemma En.zero : En S w 0 (fun _ => 0) 0 := by simp [En]
lemma En.add (a : En S w f c e) (b : En S w g d E) : En S w (f+g) (fun i => c i+d i) (e+E) := by
  simpa only [En, add_mul, sum_add_distrib, add_sub_add_comm] using norm_add_le_of_le a b
lemma En.smul (x : ℝ) (a : En S w f c e) : En S w (x*f) (fun i => x*c i) (|x| * e) := by
  simp only [En, mul_assoc, ← mul_sum, ← mul_sub]; /-> ⊢ ‖x * (f - ∑ i ∈ S, c i * w i)‖ ≤ |x| * e -/ exact norm_mul_le_of_le le_rfl a
lemma En.sum {f e : κ → ℝ} {c : κ → ι → ℝ} (h : ∀ k ∈ T, En S w (f k) (c k) (e k)) : En S w (∑ k ∈ T, f k) (fun i => ∑ k ∈ T, c k i) (∑ k ∈ T, e k) := by
  simp only [En, sum_mul]; rw [sum_comm, ← sum_sub_distrib]; /-> ⊢ ‖∑ x ∈ T, (f x - ∑ x_1 ∈ S, c x x_1 * w x_1)‖ ≤ ∑ k ∈ T, e k -/ exact norm_sum_le_of_le _ h
def Cv (S : Finset ι) (w : ι → ℝ) := (∀ i, 0 ≤ w i) ∧ ∑ i ∈ S, w i = 1
lemma Cv.le (h : Cv S w) (k : ∀ i ∈ S, c i ≤ g) : ∑ i ∈ S, c i*w i ≤ g :=
  (sum_le_sum fun i p => mul_le_mul_of_nonneg_right (k i p) (h.1 i)).trans (by simp [← mul_sum, h.2])
lemma Cv.abs (h : Cv S w) (k : ∀ i ∈ S, |c i| ≤ g) : |∑ i ∈ S, c i*w i| ≤ g :=
  (abs_sum_le_sum_abs _ _).trans (by simpa [abs_of_nonneg (h.1 _)] using h.le k)
lemma Cv.mul {v} (h : Cv S w) (k : Cv T v) : Cv (S ×ˢ T) fun p => w p.1*v p.2 :=
  ⟨fun _ => mul_nonneg (h.1 _) (k.1 _), by simp [sum_product, ← mul_sum, h.2, k.2]⟩
lemma En.mul {v d : κ → ℝ} {m M} (h : Cv S w) (k : Cv T v) (a : En S w f c e) (b : En T v g d E) (p : ∀ i ∈ S, |c i| ≤ m) (q : ∀ i ∈ T, |d i| ≤ M) :
    En (S ×ˢ T) (fun p => w p.1*v p.2) (f*g) (fun p => c p.1*d p.2) (perr m e M E) := by
  rw [En, norm_sub_rev] at *
  --> a : ‖∑ i ∈ S, c i * w i - f‖ ≤ e;  b : ‖∑ i ∈ T, d i * v i - g‖ ≤ E
  --> ⊢ ‖∑ i ∈ S ×ˢ T, c i.1 * d i.2 * (w i.1 * v i.2) - f * g‖ ≤ perr m e M E
  have := perr_le (h.abs p) a (k.abs q) b
  --> this : |(∑ i ∈ S, c i * w i) * ∑ i ∈ T, d i * v i - f * g| ≤ perr m e M E
  simpa only [sum_mul_sum, sum_product, norm_eq_abs, mul_mul_mul_comm (c _) (w _)] using this
lemma En.cg2 (a : En S w f c e) (h : ∀ i ∈ S, c i = d i) : En S w f d e := by
  rwa [En, sum_congr rfl fun i k => by rw [← h i k]]
lemma En.le (a : En S w f c e) : f ≤ ∑ i ∈ S, c i*w i+e := by linarith [(abs_le.1 a).2]
end
def Ec (w : ℕ → ℝ) (f : ℝ) (c : ℕ → ℝ) := En (range 9) w f c (c 9)
lemma sum9 (f : ℕ → ℝ) : ∑ i ∈ range 9, f i = f 0+f 1+f 2+f 3+f 4+f 5+f 6+f 7+f 8 := by simp [sum_range_succ]
lemma max9 (f : ℕ → ℝ) : ∀ i ∈ range 9, f i ≤ max (f 0) (max (f 1) (max (f 2) (max (f 3) (max (f 4) (max (f 5) (max (f 6) (max (f 7) (f 8)))))))) := by
  intro i h; rw [mem_range] at h; /-> i : ℕ;  h : i < 9 -/ interval_cases i <;> simp only [le_max_iff, le_refl, true_or, or_true]
def ber (u : ℝ) (v : ℕ) := (Nat.choose 8 v:ℝ)*(1+u)^v*(1-u)^(8-v)/256
lemma exp9 (x : ℝ) : ‖exp x-∑ i ∈ range 9, x^i/i.factorial‖ ≤ |x|^9/362880*exp |x| := by
  have h (x : ℝ) : HasSum (fun i : ℕ => x^i/i.factorial) (exp x) := exp_eq_exp_ℝ ▸ NormedSpace.expSeries_div_hasSum_exp x
  refine ((hasSum_nat_add_iff' 9).2 (h x)).norm_le_of_bounded ((h _).mul_left _) fun i => ?_
  --> i : ℕ  ⊢ ‖x ^ (i + 9) / ↑(i + 9).factorial‖ ≤ |x| ^ 9 / 362880 * (|x| ^ i / ↑i.factorial)
  rw [norm_div, norm_pow, div_mul_div_comm, ← pow_add, add_comm, Real.norm_natCast, norm_eq_abs]
  --> ⊢ |x| ^ (9 + i) / ↑(9 + i).factorial ≤ |x| ^ (9 + i) / (362880 * ↑i.factorial)
  gcongr; /-> ⊢ 362880 * ↑i.factorial ≤ ↑(9 + i).factorial -/ exact_mod_cast Nat.le_of_dvd (by positivity) (Nat.factorial_mul_factorial_dvd_factorial_add 9 i)
section
variable {w c d : ℕ → ℝ} {f g u : ℝ}
lemma Ec.zero : Ec w 0 fun _ => 0 := En.zero
lemma Ec.add (a : Ec w f c) (b : Ec w g d) : Ec w (f+g) fun i => c i+d i := En.add a b
lemma Ec.sum {T : Finset ℕ} {f : ℕ → ℝ} {c : ℕ → ℕ → ℝ} (h : ∀ k ∈ T, Ec w (f k) (c k)) : Ec w (∑ k ∈ T, f k) fun i => ∑ k ∈ T, c k i := En.sum h
lemma En.cg {e} (a : En (range 9) w f c e) (p : f = g) (h : ∀ i, i ≠ 9 ∧ i ≠ 10 → c i = d i) (k : e = d 9) : Ec w g d := by
  subst p k; refine le_trans (le_of_eq ?_) a
  --> a : En (range 9) w f c (d 9)  ⊢ ‖f - ∑ i ∈ range 9, d i * w i‖ = ‖f - ∑ i ∈ range 9, c i * w i‖
  congr 2; /-> ⊢ ∑ i ∈ range 9, d i * w i = ∑ i ∈ range 9, c i * w i -/ exact sum_congr rfl fun i k => by rw [h i (by simp at k; /-> i : ℕ;  k : i < 9  ⊢ i ≠ 9 ∧ i ≠ 10 -/ omega)]
lemma Ec.smul (x : ℝ) (a : Ec w f c) : Ec w (x*f) fun i => sc i x*c i := (En.smul x a).cg rfl (by simp +contextual [sc]) (by simp [sc])
lemma ber_cv (h : |u| ≤ 1) : Cv (range 9) (ber u) := by
  have ⟨a,b⟩ := abs_le.1 h
  --> a : -1 ≤ u;  b : u ≤ 1
  have : 0 ≤ 1+u := by linarith
  have : 0 ≤ 1-u := by linarith
  exact ⟨fun _ => by unfold ber; positivity, by simp only [sum9, ber, chs]; /-> ⊢ ↑1 * (1 + u) ^ 0 * (1 - u) ^ (8 - 0) / 256 + ↑8 * (1 + u) ^ 1 * (1 - u) ^ (8 - 1) / 256 + ↑28 * (1 + u) ^ 2 * (1 - u) ^ (8 - 2) / 256 + ↑56 * (1 + u) ^ 3 * (1 - u) ^ (8 - 3) / 256 + ↑70 * (1 + u) ^ 4 * (1 - u) ^ (8 - 4) / 256 + ↑56 * (1 + u) ^ 5 * (1 - u) ^ (8 - 5) / 256 + ↑28 * (1 + u) ^ 6 * (1 - u) ^ (8 - 6) / 256 + ↑8 * (1 + u) ^ 7 * (1 - u) ^ (8 - 7) / 256 + ↑1 * (1 + u) ^ 8 * (1 - u) ^ (8 - 8) / 256 = 1 -/ ring⟩
lemma Ec.be (a : Ec (u^·) f c) : Ec (ber u) f fun v => ∑ d ∈ range 10, bm v d*c d := by
  refine le_trans (le_of_eq ?_) (le_trans a (by simp [bm]))
  --> ⊢ ‖f - ∑ i ∈ range 9, (fun v => ∑ d ∈ range 10, bm v d * c d) i * ber u i‖ = ‖f - ∑ i ∈ range 9, c i * (fun x => u ^ x) i‖
  congr 2; simp only [sum_mul]; rw [sum_comm, sum_range_succ _ 9]
  --> ⊢ ∑ x ∈ range 9, ∑ x_1 ∈ range 9, bm x_1 x * c x * ber u x_1 + ∑ x ∈ range 9, bm x 9 * c 9 * ber u x = ∑ x ∈ range 9, c x * u ^ x
  rw [show ∑ v ∈ range 9, bm v 9*c 9*ber u v = 0 by simp [sum9, bm], add_zero]
  --> ⊢ ∑ x ∈ range 9, ∑ x_1 ∈ range 9, bm x_1 x * c x * ber u x_1 = ∑ x ∈ range 9, c x * u ^ x
  refine sum_congr rfl fun d h => ?_
  --> d : ℕ;  h : d ∈ range 9  ⊢ ∑ x ∈ range 9, bm x d * c d * ber u x = c d * u ^ d
  rw [mem_range] at h
  --> h : d < 9
  simp only [sum9, bm, h.ne, if_false, Nat.reduceEqDiff]
  interval_cases d <;> simp only [Nat.reduceAdd, sum_range_succ, sum_range_zero, ber, Nat.reduceSub, chs] <;> ring
lemma Ec.mulR (hu : |u| ≤ 1) (m h : ℝ) (a : Ec (u^·) f c) : Ec (u^·) ((m+h*u)*f) fun d => if d = 9 then (|m|+|h|)*c 9+|h*c 8| else m*c d+if d = 0 then 0 else h*c (d-1) := by
  have k (h : ℝ) (n : ℕ) : ‖h*u^n‖ ≤ |h| := by rw [norm_mul, norm_pow]; /-> ⊢ ‖h‖ * ‖u‖ ^ n ≤ |h| -/ exact mul_le_of_le_one_right (by simp) (pow_le_one₀ (by simp) hu)
  refine le_trans (le_of_eq ?_) (norm_add_le_of_le (norm_mul_le_of_le (norm_add_le_of_le (le_refl ‖m‖) (k h 1)) a) (k (h*c 8) 9))
  --> ⊢ ‖(m + h * u) * f - ∑ i ∈ range 9, (fun d => …) i * (fun x => u ^ x) i‖ = ‖(m + h * u ^ 1) * (f - ∑ i ∈ range 9, c i * (fun x => u ^ x) i) + h * c 8 * u ^ 9‖
  congr 1; simp [sum9]; /-> ⊢ (m + h * u) * f - (m * c 0 + (m * c 1 + h * c 0) * u + (m * c 2 + h * c 1) * u ^ 2 + (m * c 3 + h * c 2) * u ^ 3 + (m * c 4 + h * c 3) * u ^ 4 + (m * c 5 + h * c 4) * u ^ 5 + (m * c 6 + h * c 5) * u ^ 6 + (m * c 7 + h * c 6) * u ^ 7 + (m * c 8 + h * c 7) * u ^ 8) = (m + h * u) * (f - (c 0 + c 1 * u + c 2 * u ^ 2 + c 3 * u ^ 3 + c 4 * u ^ 4 + c 5 * u ^ 5 + c 6 * u ^ 6 + c 7 * u ^ 7 + c 8 * u ^ 8)) + h * c 8 * u ^ 9 -/ ring
lemma tay_ec (hu : |u| ≤ 1) (a m h : ℝ) : Ec (u^·) (exp (-a*(m+h*u))) (tay a m h) := by
  have : En (range 9) (u^·) (exp (-a*h*u)) (fun d => (-a*h)^d/fc d) (|a*h|^9/362880*exp |a*h|) := by
    simp only [En, div_mul_eq_mul_div _ (fc _), ← mul_pow]
    --> ⊢ ‖rexp (-a * h * u) - ∑ x ∈ range 9, (-a * h * u) ^ x / fc x‖ ≤ |a * h| ^ 9 / 362880 * rexp |a * h|
    refine (exp9 _).trans ?_
    --> ⊢ |-a * h * u| ^ 9 / 362880 * rexp |-a * h * u| ≤ |a * h| ^ 9 / 362880 * rexp |a * h|
    have : |-a*h*u| ≤ |a*h| := by simpa using mul_le_of_le_one_right (abs_nonneg (a*h)) hu
    gcongr ?_^9/_*exp ?_
  exact (this.smul (exp (-a*m))).cg (by rw [← exp_add]; ring_nf) (by simp +contextual [tay]) (by simp [tay])
end
def In (i : ℕ) (t : ℝ) := i < nC ∧ ed i ≤ 1+t ∧ 1+t < ed (i+1)
def cl (t : ℝ) := Classical.epsilon (In · t)
def Ins (t : ℝ) := In (cl t) t
def uu (t : ℝ) := (1+t-md (cl t))/hw (cl t)
open Classical in
def HH (l a : ℕ) (t : ℝ) := if Ins t ∧ cl t < nH then ∑ d ∈ range 9, hd (cl t) l a d*uu t^d else 0
def YY (k : ℕ) (R S : ℝ) := if k < 13 then ∑ l ∈ range 13, ∑ e ∈ range (l+1-k), lc l e k*∑ a ∈ range nA, (1+R)^e*HH l a R*((1+S)^(l-k-e)*HH l a S)
  else ∑ i ∈ range (nD 0), exp (-nd 0 i*R)*∑ j ∈ range (nD 0), TT i j (k-13)*exp (-nd 0 j*S)
def gg (k : ℕ) (U : ℝ) := if k < 13 then (1+U)^k else exp (-nd 1 (k-13)*U)
def KK (R S U : ℝ) := ∑ l ∈ range 13, ∑ a ∈ range nA, HH l a R*HH l a S*zon l ((1+R+(1+S)-(1+U))/2) ((1+R)*(1+S))
lemma KK_eq (R S U) : KK R S U = ∑ k ∈ range 13, YY k R S*gg k U := by
  rw [sum_congr rfl fun k h => by rw [YY, gg, if_pos (mem_range.1 h), if_pos (mem_range.1 h), sum_mul], sum_comm]
  --> ⊢ KK R S U = ∑ y ∈ range 13, ∑ x ∈ range 13, (∑ e ∈ range (y + 1 - x), lc y e x * ∑ a ∈ range nA, (1 + R) ^ e * HH y a R * ((1 + S) ^ (y - x - e) * HH y a S)) * (1 + U) ^ x
  refine sum_congr rfl fun l h => ?_
  --> l : ℕ;  h : l ∈ range 13
  --> ⊢ ∑ a ∈ range nA, HH l a R * HH l a S * zon l ((1 + R + (1 + S) - (1 + U)) / 2) ((1 + R) * (1 + S)) = ∑ x ∈ range 13, (∑ e ∈ range (l + 1 - x), lc l e x * ∑ a ∈ range nA, (1 + R) ^ e * HH l a R * ((1 + S) ^ (l - x - e) * HH l a S)) * (1 + U) ^ x
  rw [← sum_mul, zex (mem_range.1 h), mul_sum]
  --> ⊢ ∑ i ∈ range 13, (∑ i ∈ range nA, HH l i R * HH l i S) * ((∑ i_1 ∈ range (l + 1 - i), lco l i_1 i * ((1 + R) ^ i_1 * (1 + S) ^ (l - i - i_1))) * (1 + U) ^ i) = …
  refine sum_congr rfl fun k _ => ?_
  --> k : ℕ;  x✝ : k ∈ range 13
  --> ⊢ … * ((∑ i ∈ range (l + 1 - k), lco l i k * ((1 + R) ^ i * (1 + S) ^ (l - k - i))) * (1 + U) ^ k) = (∑ e ∈ range (l + 1 - k), lc l e k * ∑ a ∈ range nA, (1 + R) ^ e * HH l a R * ((1 + S) ^ (l - k - e) * HH l a S)) * (1 + U) ^ k
  rw [← mul_assoc, mul_sum]; congr 2; ext e
  --> e : ℕ  ⊢ … * (lco l e k * ((1 + R) ^ e * (1 + S) ^ (l - k - e))) = …
  rw [sum_mul, mul_sum, show lc = lco from rfl]; /-> ⊢ ∑ i ∈ range nA, HH l i R * HH l i S * … = ∑ i ∈ range nA, lco l e k * ((1 + R) ^ e * HH l i R * ((1 + S) ^ (l - k - e) * HH l i S)) -/ exact sum_congr rfl fun _ _ => by ring
lemma FF_eq (R S U) : KK R S U+bt R S U = ∑ k ∈ range nU, YY k R S*gg k U := by
  rw [nU, sum_range_add, KK_eq]; congr 1; /-> ⊢ bt R S U = ∑ x ∈ range (nD 1), YY (13 + x) R S * gg (13 + x) U -/ simp [bt, YY, gg]
def ceS (s : ℕ) (t : ℝ) := ∑ r ∈ range (nG s), cePhi (nF s) (fv s r) (fa s) t
def AtE (w : ℕ → ℝ) (z t : ℝ) (i : ℕ) := ∀ a p q, 0.25 ≤ a → Ec w (z*atom a p q t) (ac a p q i)
lemma AtE.ce (F : Facts) {w z t i s} (h : AtE w z t i) (k : s < 2) : Ec w (z*ceS s t) (cem s i) := by
  simp only [ceS, cePhi, sum_comm (s := range (nG s))]
  --> ⊢ Ec w (z * ∑ x ∈ range (nF s), ∑ y ∈ range (nF s), ∑ x_1 ∈ range (nG s), atom (fa s x * fa s y / (fa s x + fa s y)) (fv s x_1 x * fv s x_1 y * √(π / (fa s x + fa s y)) ^ 3) 0 t) (cem s i)
  simp only [mul_sum (range (nF s))]
  --> ⊢ Ec w (∑ x ∈ range (nF s), ∑ i ∈ range (nF s), z * ∑ x_1 ∈ range (nG s), atom (fa s x * fa s i / (fa s x + fa s i)) (fv s x_1 x * fv s x_1 i * √(π / (fa s x + fa s i)) ^ 3) 0 t) (cem s i)
  refine .sum fun m hm => .sum fun l hl => ?_
  --> m : ℕ;  hm : m ∈ range (nF s);  l : ℕ;  hl : l ∈ range (nF s)
  --> ⊢ Ec w (z * ∑ x ∈ range (nG s), atom (fa s m * fa s l / (fa s m + fa s l)) (fv s x m * fv s x l * √(π / (fa s m + fa s l)) ^ 3) 0 t) (ac (fa s m * fa s l / (fa s m + fa s l)) (fq s m l) 0 i)
  convert h _ (fq s m l) 0 (F.p1 s k m (mem_range.1 hm) l (mem_range.1 hl)).2 using 2
  --> ⊢ … = atom … (fq s m l) 0 t
  simp [atom, fq, sum_mul]
lemma AtE.pr (F : Facts) {w z t i} (h : AtE w z t i) : Ec w (z*(ceS 0 t-prAll nK tau nm wc wa t)) (prm i) := by
  have s {T a} x p q (k : 0.25 ≤ a/(1+4*T*a)) : Ec w (z*(x*sm T a p q t)) (smc x T a p q i) :=
    En.cg (h _ _ _ k) (by unfold sm atom; ring) (fun _ _ => rfl) rfl
  refine En.cg ((h.ce F (s := 0) (by simp)).add (.add (.sum fun k hk => .sum fun m hm => s (-((tau (k+1)-tau k)*wc k m)) 3 (-2*wa k m) (F.h2 k (mem_range.1 hk) m (mem_range.1 hm)).2)
    (.sum fun q hq => s (2*wq q) 0 1 (F.p2 q (mem_range.1 hq))))) ?_ (fun _ _ => rfl) rfl
  --> ⊢ z * ceS 0 t + (∑ k ∈ range nK, ∑ k_1 ∈ range (nm k), z * (-((tau (k + 1) - tau k) * wc k k_1) * sm (tau (k + 1)) (wa k k_1) 3 (-2 * wa k k_1) t) + ∑ k ∈ range nQ, z * (2 * wq k * sm (tau (ik k + 1)) (wa (ik k) (im k) + wa (ik k) (il k)) 0 1 t)) = z * (ceS 0 t - prAll nK tau nm wc wa t)
  simp only [← mul_sum, ← mul_add]; rw [sub_eq_add_neg]; congr 2
  --> ⊢ ∑ i ∈ range nK, ∑ i_1 ∈ range (nm i), -((tau (i + 1) - tau i) * wc i i_1) * sm (tau (i + 1)) (wa i i_1) 3 (-2 * wa i i_1) t + ∑ i ∈ range nQ, 2 * wq i * sm (tau (ik i + 1)) (wa (ik i) (im i) + wa (ik i) (il i)) 0 1 t = -prAll nK tau nm wc wa t
  have := flat F fun k m l => sm (tau (k+1)) (wa k m+wa k l) 0 1 t
  --> this : ∑ k ∈ range nK, (tau (k + 1) - tau k) / 2 * ∑ m ∈ range (nm k), ∑ l ∈ range (nm k), wc k m * wc k l * sm (tau (k + 1)) (wa k m + wa k l) 0 1 t = ∑ q ∈ range nQ, wq q * (sm (tau (ik q + 1)) (wa (ik q) (im q) + wa (ik q) (il q)) 0 1 t + sm (tau (ik q + 1)) (wa (ik q) (il q) + wa (ik q) (im q)) 0 1 t)
  simp only [add_comm (wa _ (il _)), ← two_mul, mul_left_comm (wq _)] at this
  --> this : … = ∑ x ∈ range nQ, 2 * (wq x * sm (tau (ik x + 1)) (wa (ik x) (im x) + wa (ik x) (il x)) 0 1 t)
  simp only [mul_assoc (2:ℝ)]
  --> ⊢ … + ∑ x ∈ range nQ, 2 * (wq x * sm (tau (ik x + 1)) (wa (ik x) (im x) + wa (ik x) (il x)) 0 1 t) = -prAll nK tau nm wc wa t
  rw [← this, ← sum_add_distrib, prAll, ← sum_neg_distrib]
  --> ⊢ ∑ x ∈ range nK, (∑ i ∈ range (nm x), -((tau (x + 1) - tau x) * wc x i) * sm (tau (x + 1)) (wa x i) 3 (-2 * wa x i) t + (tau (x + 1) - tau x) / 2 * ∑ m ∈ range (nm x), ∑ l ∈ range (nm x), wc x m * wc x l * sm (tau (x + 1)) (wa x m + wa x l) 0 1 t) = ∑ x ∈ range nK, -((tau (x + 1) - tau x) * pr1 (nm x) (wc x) (wa x) (tau (x + 1)) t)
  refine sum_congr rfl fun k _ => ?_
  --> k : ℕ;  x✝ : k ∈ range nK
  --> ⊢ ∑ i ∈ range (nm k), -((tau (k + 1) - tau k) * wc k i) * sm (tau (k + 1)) (wa k i) 3 (-2 * wa k i) t + (tau (k + 1) - tau k) / 2 * ∑ m ∈ range (nm k), ∑ l ∈ range (nm k), wc k m * wc k l * sm (tau (k + 1)) (wa k m + wa k l) 0 1 t = -((tau (k + 1) - tau k) * pr1 (nm k) (wc k) (wa k) (tau (k + 1)) t)
  simp only [pr1, neg_mul, sum_neg_distrib, mul_assoc, ← mul_sum]; ring
lemma ate_tail {t} (h : 1024 ≤ 1+t) : AtE (0^·) (mw t)⁻¹ t nC := fun a p q k => by
  --> ⊢ Ec (fun x => 0 ^ x) ((mw t)⁻¹ * atom a p q t) (ac a p q nC)
  simp only [Ec, En, ac, if_true, sum9, Nat.reduceEqDiff, if_false, zero_mul, add_zero, sub_zero, atom, mw, ← exp_neg, norm_mul, norm_eq_abs, abs_exp]
  --> ⊢ rexp (-(-0.2 * t)) * (|p + q * (1 + t)| * rexp (-a * (1 + t))) ≤ (|p| + 20 * |q|) * rexp ((0.25 - a) * 1024)
  have : |p+q*(1+t)| ≤ (|p|+20*|q|)*exp ((1+t)/20) := by
    have : 0 ≤ 1+t := by linarith
    grw [abs_add_le, abs_mul, abs_of_nonneg this, ← add_one_le_exp]; /-> ⊢ |p| + |q| * (1 + t) ≤ (|p| + 20 * |q|) * ((1 + t) / 20 + 1) -/ nlinarith [abs_nonneg p, abs_nonneg q]
  grw [this, mul_assoc, mul_left_comm, ← exp_add, ← exp_add]
  --> ⊢ (|p| + 20 * |q|) * rexp (-(-0.2 * t) + ((1 + t) / 20 + -a * (1 + t))) ≤ …
  gcongr _*exp ?_; norm_num at k ⊢; /-> k : 1 / 4 ≤ a  ⊢ 1 / 5 * t + ((1 + t) / 20 + -(a * (1 + t))) ≤ (1 / 4 - a) * 1024 -/ nlinarith
lemma tail_le {t f c} (h : Ec (0^·) ((mw t)⁻¹*f) c) (k : c 0+c 9 ≤ 0.000004) : f ≤ 0.000004*mw t := by
  rw [← inv_mul_le_iff₀' (mw_pos t)]; /-> ⊢ (mw t)⁻¹ * f ≤ 4e-6 -/ exact (En.le h).trans (by simpa [sum9] using k)
namespace Ins
variable {t S U : ℝ} (h : Ins t)
include h
lemma u1 : |uu t| ≤ 1 := by
  obtain ⟨-,a,b⟩ := h
  --> a : ed (cl t) ≤ 1 + t;  b : 1 + t < ed (cl t + 1)
  rw [abs_le, uu, md, hw, le_div_iff₀, div_le_one]; constructor
  --> ⊢ -1 * ((ed (cl t + 1) - ed (cl t)) / 2) ≤ 1 + t - (ed (cl t + 1) + ed (cl t)) / 2
  all_goals linarith
lemma eq : md (cl t)+hw (cl t)*uu t = 1+t := by
  rw [uu, mul_div_cancel₀ _ (by rw [hw]; linarith [h.2.1, h.2.2])]; /-> ⊢ md (cl t) + (1 + t - md (cl t)) = 1 + t -/ ring
lemma cv : Cv (range 9) (ber (uu t)) := ber_cv h.u1
lemma ex (a) : Ec (uu t^·) (exp (-a*t)) (tay a (md (cl t)-1) (hw (cl t))) := by
  simpa only [sub_add_eq_add_sub, h.eq, add_sub_cancel_left] using tay_ec h.u1 a (md (cl t)-1) (hw (cl t))
lemma ate : AtE (uu t^·) 1 t (cl t) := fun a p q k => by
  --> ⊢ Ec (fun x => uu t ^ x) (1 * atom a p q t) (ac a p q (cl t))
  have T := tay_ec h.u1 a (md (cl t)) (hw (cl t))
  --> T : Ec (fun x => uu t ^ x) (rexp (-a * (md (cl t) + hw (cl t) * uu t))) (tay a (md (cl t)) (hw (cl t)))
  have : a ≠ 0 := by linarith
  refine En.cg ((T.smul p).add ((T.mulR h.u1 (md (cl t)) (hw (cl t))).smul q)) (by rw [h.eq, atom]; ring) (fun d n => ?_) (by simp [ac, sc, h.1.ne])
  --> d : ℕ;  n : d ≠ 9 ∧ d ≠ 10
  --> ⊢ (sc d p * tay a (md (cl t)) (hw (cl t)) d + sc d q * if d = 9 then (|md (cl t)| + |hw (cl t)|) * tay a (md (cl t)) (hw (cl t)) 9 + |hw (cl t) * tay a (md (cl t)) (hw (cl t)) 8| else md (cl t) * tay a (md (cl t)) (hw (cl t)) d + if d = 0 then 0 else hw (cl t) * tay a (md (cl t)) (hw (cl t)) (d - 1)) = ac a p q (cl t) d
  simp only [ac, sc, h.1.ne, n, if_false]
  --> ⊢ p * tay a (md (cl t)) (hw (cl t)) d + q * (… + …) = (p + q * (md (cl t) - ↑d / a)) * tay a (md (cl t)) (hw (cl t)) d
  rcases d with _|d; simp; /-> n : 0 ≠ 9 ∧ 0 ≠ 10  ⊢ p * tay a (md (cl t)) (hw (cl t)) 0 + q * (md (cl t) * tay a (md (cl t)) (hw (cl t)) 0) = (p + q * md (cl t)) * tay a (md (cl t)) (hw (cl t)) 0 -/ ring
  --> n : d + 1 ≠ 9 ∧ d + 1 ≠ 10
  --> ⊢ p * tay a (md (cl t)) (hw (cl t)) (d + 1) + q * (md (cl t) * tay a (md (cl t)) (hw (cl t)) (d + 1) + if d + 1 = 0 then 0 else hw (cl t) * tay a (md (cl t)) (hw (cl t)) (d + 1 - 1)) = (p + q * (md (cl t) - ↑(d + 1) / a)) * tay a (md (cl t)) (hw (cl t)) (d + 1)
  simp only [tay, n, show d ≠ 9 by omega, if_false, Nat.add_one_ne_zero, Nat.add_sub_cancel, fc, Nat.factorial_succ, pow_succ]
  --> ⊢ p * (rexp (-a * md (cl t)) * ((-a * hw (cl t)) ^ d * (-a * hw (cl t)) / ↑((d + 1) * d.factorial))) + q * (md (cl t) * (rexp (-a * md (cl t)) * ((-a * hw (cl t)) ^ d * (-a * hw (cl t)) / ↑((d + 1) * d.factorial))) + hw (cl t) * (rexp (-a * md (cl t)) * ((-a * hw (cl t)) ^ d / ↑d.factorial))) = … * (rexp (-a * md (cl t)) * ((-a * hw (cl t)) ^ d * (-a * hw (cl t)) / ↑((d + 1) * d.factorial)))
  push_cast; field_simp; /-> ⊢ hw (cl t) * (-(a * hw (cl t))) ^ d * (-(p * a) + q * (-(a * md (cl t)) + (↑d + 1))) = -(hw (cl t) * (-(a * hw (cl t))) ^ d * (p * a + q * (a * md (cl t) - (↑d + 1)))) -/ ring
lemma up (e) : Ec (uu t^·) ((1+t)^e) (um (cl t) e) := by
  induction e with
  --> ⊢ Ec (fun x => uu t ^ x) ((1 + t) ^ 0) (um (cl t) 0)
  | zero => rw [funext (um.eq_1 _ _)]; /-> ⊢ Ec (fun x => uu t ^ x) ((1 + t) ^ 0) fun x => if 0 = 0 then if x = 0 then 1 else 0 else if x = 9 then (|md (cl t)| + |hw (cl t)|) * um (cl t) (0 - 1) 9 + |hw (cl t) * um (cl t) (0 - 1) 8| else md (cl t) * um (cl t) (0 - 1) x + if x = 0 then 0 else hw (cl t) * um (cl t) (0 - 1) (x - 1) -/ simp [Ec, En]
  --> ih : Ec (fun x => uu t ^ x) ((1 + t) ^ e) (um (cl t) e)
  --> ⊢ Ec (fun x => uu t ^ x) ((1 + t) ^ (e + 1)) (um (cl t) (e + 1))
  | succ e ih => rw [funext (um.eq_1 _ _)]; /-> ⊢ Ec (fun x => uu t ^ x) ((1 + t) ^ (e + 1)) fun x => if e + 1 = 0 then if x = 0 then 1 else 0 else if x = 9 then (|md (cl t)| + |hw (cl t)|) * um (cl t) (e + 1 - 1) 9 + |hw (cl t) * um (cl t) (e + 1 - 1) 8| else md (cl t) * um (cl t) (e + 1 - 1) x + if x = 0 then 0 else hw (cl t) * um (cl t) (e + 1 - 1) (x - 1) -/ simpa only [h.eq, ← pow_succ', Nat.add_one_ne_zero, if_false, Nat.add_sub_cancel] using ih.mulR h.u1 (md (cl t)) (hw (cl t))
lemma hp (k : cl t < nH) (l a e) : Ec (uu t^·) ((1+t)^e*HH l a t) (hm (cl t) l a e) := by
  induction e with
  --> ⊢ Ec (fun x => uu t ^ x) ((1 + t) ^ 0 * HH l a t) (hm (cl t) l a 0)
  | zero => rw [funext (hm.eq_1 _ _ _ _)]; /-> ⊢ Ec (fun x => uu t ^ x) ((1 + t) ^ 0 * HH l a t) fun x => if 0 = 0 then if x = 9 then 0 else hd (cl t) l a x else if x = 9 then (|md (cl t)| + |hw (cl t)|) * hm (cl t) l a (0 - 1) 9 + |hw (cl t) * hm (cl t) l a (0 - 1) 8| else md (cl t) * hm (cl t) l a (0 - 1) x + if x = 0 then 0 else hw (cl t) * hm (cl t) l a (0 - 1) (x - 1) -/ simp [Ec, En, HH, h, k, sum9]
  --> ih : Ec (fun x => uu t ^ x) ((1 + t) ^ e * HH l a t) (hm (cl t) l a e)
  --> ⊢ Ec (fun x => uu t ^ x) ((1 + t) ^ (e + 1) * HH l a t) (hm (cl t) l a (e + 1))
  | succ e ih => rw [funext (hm.eq_1 _ _ _ _)]; /-> ⊢ Ec (fun x => uu t ^ x) ((1 + t) ^ (e + 1) * HH l a t) fun x => if e + 1 = 0 then if x = 9 then 0 else hd (cl t) l a x else if x = 9 then (|md (cl t)| + |hw (cl t)|) * hm (cl t) l a (e + 1 - 1) 9 + |hw (cl t) * hm (cl t) l a (e + 1 - 1) 8| else md (cl t) * hm (cl t) l a (e + 1 - 1) x + if x = 0 then 0 else hw (cl t) * hm (cl t) l a (e + 1 - 1) (x - 1) -/ simpa only [h.eq, pow_succ', mul_assoc, Nat.add_one_ne_zero, if_false, Nat.add_sub_cancel] using ih.mulR h.u1 (md (cl t)) (hw (cl t))
lemma hp2 (k : cl t < nH) (l a e) : Ec (ber (uu t)) ((1+t)^e*HH l a t) (hb (cl t) l e · a) := (h.hp k l a e).be
lemma p2 (n) : Ec (ber (uu t)) (exp (-nd 0 n*t)) (pb (cl t) · n) := (h.ex _).be
lemma q2 (k n) : Ec (ber (uu t)) (∑ j ∈ range (nD 0), TT n j k*exp (-nd 0 j*t)) (qb (cl t) · k n) := by
  unfold qb; /-> ⊢ Ec (ber (uu t)) … fun x => ∑ m ∈ range (nD 0), sc x (TT n m k) * pb (cl t) x m -/ exact .sum fun m _ => (h.p2 m).smul _
lemma g (k) : Ec (ber (uu t)) (gg k t) (gb (cl t) · k) := by
  unfold gg gb; split_ifs
  --> h✝¹ : k < 13;  h✝ : k < 13 + cut (cl t)
  --> ⊢ Ec (ber (uu t)) ((1 + t) ^ k) fun x => ∑ x_1 ∈ range 10, bm x x_1 * um (cl t) k x_1
  · exact (h.up _).be
  --> h✝¹ : k < 13;  h✝ : ¬k < 13 + cut (cl t)
  --> ⊢ Ec (ber (uu t)) ((1 + t) ^ k) fun x => if x = 9 then rexp (-nd 1 (k - 13) * (ed (cl t) - 1)) + rexp (-nd 1 (k - 13) * (ed (cl t + 1) - 1)) else 0
  · omega
  --> h✝¹ : ¬k < 13;  h✝ : k < 13 + cut (cl t)
  --> ⊢ Ec (ber (uu t)) (rexp (-nd 1 (k - 13) * t)) fun x => ∑ x_1 ∈ range 10, bm x x_1 * tay (nd 1 (k - 13)) (md (cl t) - 1) (hw (cl t)) x_1
  · exact (h.ex _).be
  --> h✝¹ : ¬k < 13;  h✝ : ¬k < 13 + cut (cl t)
  --> ⊢ Ec (ber (uu t)) (rexp (-nd 1 (k - 13) * t)) fun x => if x = 9 then rexp (-nd 1 (k - 13) * (ed (cl t) - 1)) + rexp (-nd 1 (k - 13) * (ed (cl t + 1) - 1)) else 0
  generalize -nd 1 (k-13) = a
  --> a : ℝ
  --> ⊢ Ec (ber (uu t)) (rexp (a * t)) fun x => if x = 9 then rexp (a * (ed (cl t) - 1)) + rexp (a * (ed (cl t + 1) - 1)) else 0
  simp [Ec, En]
  --> ⊢ rexp (a * t) ≤ rexp (a * (ed (cl t) - 1)) + rexp (a * (ed (cl t + 1) - 1))
  obtain ⟨-,b,c⟩ := h
  --> b : ed (cl t) ≤ 1 + t;  c : 1 + t < ed (cl t + 1)
  rcases le_total a 0 with p|p
  --> p : a ≤ 0
  · exact le_add_of_le_of_nonneg (exp_le_exp.2 (by nlinarith)) (exp_nonneg _)
  --> p : 0 ≤ a
  · exact le_add_of_nonneg_of_le (exp_nonneg _) (exp_le_exp.2 (by nlinarith))
lemma d2 : En (range 9 ×ˢ range 9) (fun p => ber (uu t) p.1*ber (uu t) p.2) (KK t t (-1)) (fun p => Db (cl t) p.1 p.2) (De (cl t)) := by
  have : KK t t (-1) = ∑ l ∈ range 13, 4^l*∑ a ∈ range nA, (1+t)^(l/2)*HH l a t*((1+t)^(l-l/2)*HH l a t) := sum_congr rfl fun l k => by
    --> l : ℕ;  k : l ∈ range 13
    --> ⊢ ∑ a ∈ range nA, HH l a t * HH l a t * zon l ((1 + t + (1 + t) - (1 + -1)) / 2) ((1 + t) * (1 + t)) = 4 ^ l * ∑ a ∈ range nA, (1 + t) ^ (l / 2) * HH l a t * ((1 + t) ^ (l - l / 2) * HH l a t)
    rw [mul_sum]; refine sum_congr rfl fun a _ => ?_
    --> a : ℕ;  x✝ : a ∈ range nA
    --> ⊢ … = 4 ^ l * ((1 + t) ^ (l / 2) * HH l a t * ((1 + t) ^ (l - l / 2) * HH l a t))
    rw [mem_range] at k; generalize 1+t = R
    --> k : l < 13;  R : ℝ
    --> ⊢ HH l a t * HH l a t * zon l ((R + R - (1 + -1)) / 2) (R * R) = 4 ^ l * (R ^ (l / 2) * HH l a t * (R ^ (l - l / 2) * HH l a t))
    interval_cases l <;> simp only [zon, sum_range_succ, sum_range_zero, Nat.reduceMul, Nat.reduceDiv, Nat.reduceSub, chs] <;> ring
  simp only [this, Db, De, hx]
  split_ifs with b
  --> b : cl t < nH  ⊢ (long)
  · exact .sum fun l _ => .smul _ (.sum fun a _ => En.mul (c := (hb (cl t) l (l/2) · a)) (d := (hb (cl t) l (l-l/2) · a)) h.cv h.cv (h.hp2 b l a _) (h.hp2 b l a _) (max9 _) (max9 _))
  --> b : ¬cl t < nH
  --> ⊢ En (range 9 ×ˢ range 9) … (∑ l ∈ range 13, 4 ^ l * ∑ a ∈ range nA, (1 + t) ^ (l / 2) * HH l a t * ((1 + t) ^ (l - l / 2) * HH l a t)) (fun p => 0) 0
  · simp [HH, b, En.zero]
lemma y (F : Facts) (H : Ins S) (o : cl t ≤ cl S) (k) : En (range 9 ×ˢ range 9) (fun p => ber (uu t) p.1*ber (uu S) p.2) (YY k t S) (fun p => Yb (cl t) (cl S) p.1 p.2 k) (Ye (cl t) (cl S) k) := by
  simp only [YY, Yb, Ye, hx, px, qx, o, if_true]
  split_ifs with a b
  --> a : k < 13;  b : cl S < nH  ⊢ (long)
  · refine .sum fun l hl => .sum fun e _ => .smul _ (En.cg2 (.sum (T := range nA) fun a _ => En.mul (c := (hb (cl t) l e · a)) (d := (hb (cl S) l (l-k-e) · a)) h.cv H.cv (h.hp2 (o.trans_lt b) l a e) (H.hp2 b l a _) (max9 _) (max9 _)) fun p q => ?_)
    --> l : ℕ;  hl : l ∈ range 13;  e : ℕ;  x✝ : e ∈ range (l + 1 - k);  p : ℕ × ℕ
    --> q : p ∈ range 9 ×ˢ range 9
    --> ⊢ ∑ k_1 ∈ range nA, hb (cl t) l e p.1 k_1 * hb (cl S) l (l - k - e) p.2 k_1 = ∑ a ∈ range (rk (cl S)), hb (cl t) l e p.1 a * hb (cl S) l (l - k - e) p.2 a
    refine (sum_subset (range_mono (F.z2 _ b).1) fun a u v => ?_).symm
    --> a : ℕ;  u : a ∈ range nA;  v : a ∉ range (rk (cl S))
    --> ⊢ hb (cl t) l e p.1 a * hb (cl S) l (l - k - e) p.2 a = 0
    simp only [mem_product, mem_range] at u v q hl
    --> u : a < nA;  v : ¬a < rk (cl S);  q : p.1 < 9 ∧ p.2 < 9;  hl : l < 13
    exact mul_eq_zero_of_right _ (((F.z2 _ b).2 l hl _ (by omega) _ q.2 a u).resolve_left v)
  --> a : k < 13;  b : ¬cl S < nH
  --> ⊢ En (range 9 ×ˢ range 9) … (∑ l ∈ range 13, ∑ e ∈ range (l + 1 - k), lc l e k * ∑ a ∈ range nA, (1 + t) ^ e * HH l a t * ((1 + S) ^ (l - k - e) * HH l a S)) (fun p => 0) 0
  · simp [HH, b, En.zero]
  --> a : ¬k < 13  ⊢ (long)
  exact .sum fun n _ => En.mul (c := (pb (cl t) · n)) (d := (qb (cl S) · (k-13) n)) h.cv H.cv (h.p2 n) (H.q2 (k-13) n) (max9 _) (max9 _)
lemma f (F : Facts) (H : Ins S) (K : Ins U) (o : cl t ≤ cl S) : KK t S U+bt t S U ≤ ∑ u ∈ range 9, ∑ v ∈ range 9, ∑ w ∈ range 9,
    Fb (cl t) (cl S) (cl U) u v w*(ber (uu t) u*ber (uu S) v*ber (uu U) w)+Fe (cl t) (cl S) (cl U) := by
  rw [FF_eq]
  --> ⊢ ∑ k ∈ range nU, YY k t S * gg k U ≤ …
  refine (En.sum fun k _ => En.mul (m := Yx (cl t) (cl S) k) (h.cv.mul H.cv) K.cv (h.y F H o k) (K.g k) (fun p q =>
    (max9 (fun w => |Yb (cl t) (cl S) p.1 w k|) _ (mem_product.1 q).2).trans (max9 (Yr (cl t) (cl S) · k) _ (mem_product.1 q).1)) (max9 _)).le.trans (add_le_add (le_of_eq ?_) le_rfl)
  --> ⊢ ∑ i ∈ (range 9 ×ˢ range 9) ×ˢ range 9, (∑ k ∈ range nU, Yb (cl t) (cl S) i.1.1 i.1.2 k * gb (cl U) i.2 k) * (ber (uu t) i.1.1 * ber (uu S) i.1.2 * ber (uu U) i.2) = …
  simp only [sum_product]
  --> ⊢ ∑ x ∈ range 9, ∑ x_1 ∈ range 9, ∑ x_2 ∈ range 9, (∑ x_3 ∈ range nU, Yb (cl t) (cl S) x x_1 x_3 * gb (cl U) x_2 x_3) * (ber (uu t) x * ber (uu S) x_1 * ber (uu U) x_2) = …
  refine sum_congr rfl fun u _ => sum_congr rfl fun v _ => sum_congr rfl fun w _ => ?_
  --> u : ℕ;  x✝² : u ∈ range 9;  v : ℕ;  x✝¹ : v ∈ range 9;  w : ℕ;  x✝ : w ∈ range 9
  --> ⊢ (∑ x ∈ range nU, Yb (cl t) (cl S) u v x * gb (cl U) w x) * … = Fb (cl t) (cl S) (cl U) u v w * (ber (uu t) u * ber (uu S) v * ber (uu U) w)
  rw [nU, sum_range_add, Fb, ← sum_subset (range_mono (F.z1 _ K.1)) fun n _ k => by simp [gb, mt mem_range.2 k, (mem_range.1 ‹w ∈ _›).ne]]; split_ifs with b; /-> b : cl S < nH  ⊢ (∑ x ∈ range 13, … + ∑ x ∈ range (cut (cl U)), Yb (cl t) (cl S) u v (13 + x) * gb (cl U) w (13 + x)) * … = (∑ x ∈ range 13, Yb (cl t) (cl S) u v x * gb (cl U) w x + ∑ x ∈ range (cut (cl U)), Yb (cl t) (cl S) u v (13 + x) * gb (cl U) w (13 + x)) * … -/ rfl
  --> b : ¬cl S < nH
  --> ⊢ (∑ x ∈ range 13, … + ∑ x ∈ range (cut (cl U)), Yb (cl t) (cl S) u v (13 + x) * gb (cl U) w (13 + x)) * … = (0 + ∑ x ∈ range (cut (cl U)), Yb (cl t) (cl S) u v (13 + x) * gb (cl U) w (13 + x)) * …
  rw [sum_eq_zero fun k h => by simp [Yb, b, mem_range.1 h]]
lemma m : ml (cl t) ≤ mw t := exp_le_exp.2 (by linarith [h.2.2])
end Ins
section
variable (F : Facts) {t : ℝ}
include F
lemma ins (a : 0 ≤ t) (b : 1+t < 1024) : Ins t :=
  Classical.epsilon_spec (p := (In · t)) (cell ed (by norm_num [ed, F.e1.1, a]) (by norm_num [ed, F.e1.2.1, b]))
lemma HH0 (h : 100 ≤ t) (l a) : HH l a t = 0 := if_neg fun k => by linarith [k.1.2.2, F.e1.2.2 _ k.2]
def K0 (t : ℝ) := ∑ a ∈ range nA, 2*hk a*HH 0 a t
lemma pair_ok (t0 : 0 ≤ t) : ceS 0 t ≤ prAll nK tau nm wc wa t-(K0 t+KK t t (-1))+0.000004*mw t := by
  rcases le_or_gt 1024 (1+t) with h|h
  --> h : 1024 ≤ 1 + t
  · have := tail_le ((ate_tail h).pr F) F.p3.1
    --> this : ceS 0 t - prAll nK tau nm wc wa t ≤ 4e-6 * mw t
    simp [K0, KK, HH0 F (t := t) (by linarith)]; /-> ⊢ ceS 0 t ≤ prAll nK tau nm wc wa t + 4e-6 * mw t -/ linarith
  --> h : 1 + t < 1024
  have h := ins F t0 h
  --> h : Ins t
  have a : Ec (ber (uu t)) (1*(ceS 0 t-prAll nK tau nm wc wa t)+K0 t) (lnb (cl t)) := by
    refine (h.ate.pr F).be.add ?_
    --> ⊢ Ec (ber (uu t)) (K0 t) fun i => if cl t < nH then ∑ a ∈ range nA, sc i (2 * hk a) * hb (cl t) 0 0 i a else 0
    split_ifs with b
    --> b : cl t < nH  ⊢ Ec (ber (uu t)) (K0 t) fun i => ∑ a ∈ range nA, sc i (2 * hk a) * hb (cl t) 0 0 i a
    · exact .sum fun a _ => .smul _ (En.cg (h.hp b 0 a 0).be (by simp) (fun _ _ => rfl) rfl)
    --> b : ¬cl t < nH  ⊢ Ec (ber (uu t)) (K0 t) fun i => 0
    simp [K0, HH, b, Ec.zero]
  have b := h.d2.le
  --> b : KK t t (-1) ≤ ∑ i ∈ range 9 ×ˢ range 9, Db (cl t) i.1 i.2 * (ber (uu t) i.1 * ber (uu t) i.2) + De (cl t)
  have c := (h.cv.mul h.cv).le fun p q => le_sub_iff_add_le.2 (le_sub_iff_add_le.2 (F.p4 _ h.1 p.1 (mem_range.1 (mem_product.1 q).1) p.2 (mem_range.1 (mem_product.1 q).2)))
  --> c : ∑ i ∈ range 9 ×ˢ range 9, (Db (cl t) i.1 i.2 + lnb (cl t) i.1 + Db (cl t) i.2 i.1 + lnb (cl t) i.2) / 2 * (ber (uu t) i.1 * ber (uu t) i.2) ≤ 4e-6 * ml (cl t) - lnb (cl t) 9 - De (cl t)
  have s (f : ℕ → ℕ → ℝ) : ∑ u ∈ range 9, ∑ v ∈ range 9, f v u*(ber (uu t) u*ber (uu t) v) = ∑ u ∈ range 9, ∑ v ∈ range 9, f u v*(ber (uu t) u*ber (uu t) v) := by
    rw [sum_comm]; /-> ⊢ ∑ y ∈ range 9, ∑ x ∈ range 9, f y x * (ber (uu t) x * ber (uu t) y) = … -/ simp only [mul_comm]
  have e : ∑ u ∈ range 9, ∑ v ∈ range 9, lnb (cl t) u*(ber (uu t) u*ber (uu t) v) = ∑ u ∈ range 9, lnb (cl t) u*ber (uu t) u := by simp [← mul_sum, h.cv.2]
  simp only [sum_product, div_mul_eq_mul_div, ← sum_div, add_mul, sum_add_distrib] at b c
  --> b : KK t t (-1) ≤ ∑ x ∈ range 9, ∑ x_1 ∈ range 9, Db (cl t) x x_1 * (ber (uu t) x * ber (uu t) x_1) + De (cl t)
  --> c : (∑ x ∈ range 9, ∑ x_1 ∈ range 9, Db (cl t) x x_1 * (ber (uu t) x * ber (uu t) x_1) + ∑ x ∈ range 9, ∑ x_1 ∈ range 9, lnb (cl t) x * (ber (uu t) x * ber (uu t) x_1) + ∑ x ∈ range 9, ∑ x_1 ∈ range 9, Db (cl t) x_1 x * (ber (uu t) x * ber (uu t) x_1) + ∑ x ∈ range 9, ∑ x_1 ∈ range 9, lnb (cl t) x_1 * (ber (uu t) x * ber (uu t) x_1)) / 2 ≤ …
  linarith [En.le a, h.m, s (Db (cl t)), s fun u _ => lnb (cl t) u]
lemma om_ok (t0 : 0 ≤ t) : ceS 1 t ≤ om t+0.000004*mw t := by
  have p : 0 ≤ om t := by
    have a := pow_nonneg (qq0 t)
    --> a : ∀ (n : ℕ), 0 ≤ qq t ^ n
    have b n := mul_le_mul_of_nonneg_right (show qq t ≤ 1+t from max_le (by linarith) (by linarith)) (a n)
    --> b : ∀ (n : ℕ), qq t * qq t ^ n ≤ (1 + t) * qq t ^ n
    unfold om pl dpl; /-> ⊢ 0 ≤ 3.25 * (1 + t) * (0.466 * qq t + 0.993 * qq t ^ 2 + 0.832 * qq t ^ 3 + 0.84 * qq t ^ 4 + 0.144 * qq t ^ 5 + 0.288 * qq t ^ 7) - 3 * (0.233 * qq t ^ 2 + 0.331 * qq t ^ 3 + 0.208 * qq t ^ 4 + 0.168 * qq t ^ 5 + 24e-3 * qq t ^ 6 + 36e-3 * qq t ^ 8) -/ linarith [a 2, a 3, a 4, a 5, a 6, a 8, b 1, b 2, b 3, b 4, b 5, b 7]
  rcases le_or_gt 1024 (1+t) with h|h
  --> h : 1024 ≤ 1 + t
  · linarith [tail_le ((ate_tail h).ce F one_lt_two) F.p3.2]
  --> h : 1 + t < 1024
  have h := ins F t0 h
  --> h : Ins t
  have a : Ec (ber (uu t)) (1*ceS 1 t+if ed (cl t+1) ≤ 1.6153 then ∑ e ∈ range 9, oc e*(1+t)^e else 0) (omb (cl t)) := by
    refine ((h.ate.ce F one_lt_two).add ?_).be
    --> ⊢ Ec (fun x => uu t ^ x) (if ed (cl t + 1) ≤ 1.6153 then ∑ e ∈ range 9, oc e * (1 + t) ^ e else 0) fun d => if ed (cl t + 1) ≤ 1.6153 then ∑ e ∈ range 9, sc d (oc e) * um (cl t) e d else 0
    split_ifs; /-> h✝ : ed (cl t + 1) ≤ 1.6153  ⊢ Ec (fun x => uu t ^ x) (∑ e ∈ range 9, oc e * (1 + t) ^ e) fun d => ∑ e ∈ range 9, sc d (oc e) * um (cl t) e d -/ exacts [.sum fun e _ => (h.up e).smul _, .zero]
  have a := En.le a
  --> a : … ≤ ∑ i ∈ range 9, omb (cl t) i * ber (uu t) i + omb (cl t) 9
  have c := h.cv.le fun v q => le_sub_iff_add_le.2 (F.p5 _ h.1 v (mem_range.1 q))
  --> c : ∑ i ∈ range 9, omb (cl t) i * ber (uu t) i ≤ 4e-6 * ml (cl t) - omb (cl t) 9
  split_ifs at a with b; swap; /-> b : ¬ed (cl t + 1) ≤ 1.6153;  a : 1 * ceS 1 t + 0 ≤ ∑ i ∈ range 9, omb (cl t) i * ber (uu t) i + omb (cl t) 9 -/ linarith [h.m]
  --> b : ed (cl t + 1) ≤ 1.6153
  --> a : 1 * ceS 1 t + ∑ e ∈ range 9, oc e * (1 + t) ^ e ≤ ∑ i ∈ range 9, omb (cl t) i * ber (uu t) i + omb (cl t) 9
  have : ∑ e ∈ range 9, oc e*(1+t)^e = -om t := by
    rw [om, qq, max_eq_left (by linarith [h.2.2])]; norm_num [sum_range_succ, oc, pl, dpl]; ring
  linarith [h.m]
def FF (R S U : ℝ) := KK R S U+trAll nK tau nm wc wa R S U-(tol+1.15*err2)*(mw R*mw S)
omit F in
lemma FF_symm (R S U) : FF R S U = FF S R U := by
  unfold FF; rw [mul_comm (mw R)]; congr 2
  --> ⊢ KK R S U = KK S R U
  · simp only [KK, mul_comm (HH _ _ R), mul_comm (1+R), add_comm (1+R)]
  --> ⊢ trAll nK tau nm wc wa R S U = trAll nK tau nm wc wa S R U
  refine sum_congr rfl fun k _ => ?_
  --> k : ℕ;  x✝ : k ∈ range nK
  --> ⊢ (tau (k + 1) - tau k) / 2 * tr1 (nm k) (wc k) (wa k) (tau (k + 1)) R S U = (tau (k + 1) - tau k) / 2 * tr1 (nm k) (wc k) (wa k) (tau (k + 1)) S R U
  rw [tr1, tr1, sum_comm]; /-> ⊢ (tau (k + 1) - tau k) / 2 * ∑ y ∈ range (nm k), ∑ x ∈ range (nm k), wc k x * wc k y * tri (tau (k + 1)) (wa k x) (wa k y) R S U = (tau (k + 1) - tau k) / 2 * ∑ m ∈ range (nm k), ∑ l ∈ range (nm k), wc k m * wc k l * tri (tau (k + 1)) (wa k m) (wa k l) S R U -/ simp only [tri_symm _ _ _ R, mul_comm (wc _ _) (wc _ _)]
def Tr (R S U : ℝ) := 0 ≤ U ∧ √(1+U) ≤ √(1+R)+√(1+S)
omit F in
lemma Tr.sy {R S U} (h : Tr R S U) : Tr S R U := ⟨h.1, by linarith [h.2]⟩
omit F in
lemma Tr.le {R S U} (h : Tr R S U) (a : 0 ≤ R) (b : 0 ≤ S) : U ≤ 2*R+2*S+3 := by
  linarith [(sqrt_le_iff.1 h.2).2, sq_sqrt (show 0 ≤ 1+R by positivity), sq_sqrt (show 0 ≤ 1+S by positivity), sq_nonneg (√(1+R)-√(1+S))]
lemma tri_ok0 {R S U} (a : Tr R S U) (b : Tr R U S) (c : Tr S U R) (o : cl R ≤ cl S) (p : cl S ≤ cl U) : FF R S U+FF R U S+FF S U R ≤ 0 := by
  have a1 := a.le c.1 b.1; have b1 := b.le c.1 a.1; have c1 := c.le b.1 a.1
  --> a1 : U ≤ 2 * R + 2 * S + 3;  b1 : S ≤ 2 * R + 2 * U + 3;  c1 : R ≤ 2 * S + 2 * U + 3
  have A := compress F c.1 b.1 a.1 a1; have B := compress F c.1 a.1 b.1 b1; have C := compress F b.1 a.1 c.1 c1
  --> A : trAll nK tau nm wc wa R S U ≤ bt R S U + 1.15 * err2 * (mw R * mw S) ∧ (510 ≤ R + S → trAll nK tau nm wc wa R S U ≤ 1.15 * err2 * (mw R * mw S))
  --> B : trAll nK tau nm wc wa R U S ≤ bt R U S + 1.15 * err2 * (mw R * mw U) ∧ (510 ≤ R + U → trAll nK tau nm wc wa R U S ≤ 1.15 * err2 * (mw R * mw U))
  --> C : trAll nK tau nm wc wa S U R ≤ bt S U R + 1.15 * err2 * (mw S * mw U) ∧ (510 ≤ S + U → trAll nK tau nm wc wa S U R ≤ 1.15 * err2 * (mw S * mw U))
  have t0 := F.f1.1
  --> t0 : 0 ≤ tol
  by_cases! h : 1024 ≤ 1+R ∨ 1024 ≤ 1+S ∨ 1024 ≤ 1+U
  --> h : 1024 ≤ 1 + R ∨ 1024 ≤ 1 + S ∨ 1024 ≤ 1 + U
  · have k {R S U : ℝ} (k : 510 ≤ R+S → trAll nK tau nm wc wa R S U ≤ 1.15*err2*(mw R*mw S)) (h : 510 ≤ R+S) : FF R S U ≤ 0 := by
      have : KK R S U = 0 := by
        rcases le_total 100 R with q|q; /-> q : 100 ≤ R -/ simp [KK, HH0 F q]
        --> q : R ≤ 100
        simp [KK, HH0 F (t := S) (by linarith)]
      unfold FF; /-> ⊢ KK R S U + trAll nK tau nm wc wa R S U - (tol + 1.15 * err2) * (mw R * mw S) ≤ 0 -/ linarith [k h, mul_nonneg t0 (mul_pos (mw_pos R) (mw_pos S)).le]
    refine add_nonpos (add_nonpos (k A.2 ?_) (k B.2 ?_)) (k C.2 ?_) <;> rcases h with h|h|h <;> linarith [a.1, b.1, c.1]
  --> h : 1 + R < 1024 ∧ 1 + S < 1024 ∧ 1 + U < 1024
  have r := ins F c.1 h.1; have s := ins F b.1 h.2.1; have u := ins F a.1 h.2.2
  --> r : Ins R;  s : Ins S;  u : Ins U
  have T : EI (cl U) < EI (cl R+1)+EI (cl S+1) := by
    have k {t} (h : Ins t) : √(1+t) < EI (cl t+1)/3072 := (sqrt_lt ((sq_nonneg _).trans h.2.1) (by positivity)).2 h.2.2
    rify; /-> ⊢ ↑(EI (cl U)) < ↑(EI (cl R + 1)) + ↑(EI (cl S + 1)) -/ linarith [k r, k s, a.2, le_sqrt_of_sq_le u.2.1]
  have H := (F.t1 _ r.1 _ s.1 _ u.1).resolve_left (not_not.2 ⟨o,p,T⟩)
  --> H : ∀ u < 9, ∀ v < 9, ∀ w < 9, Fb (cl R) (cl S) (cl U) u v w + Fb (cl R) (cl U) (cl S) u w v + Fb (cl S) (cl U) (cl R) v w u ≤ room (cl R) (cl S) (cl U)
  have H := ((r.cv.mul s.cv).mul u.cv).le fun p q => H p.1.1 (by simp at q; omega) p.1.2 (by simp at q; omega) p.2 (by simp at q; /-> p : (ℕ × ℕ) × ℕ;  q : (p.1.1 < 9 ∧ p.1.2 < 9) ∧ p.2 < 9  ⊢ p.2 < 9 -/ omega)
  --> H : ∑ i ∈ (range 9 ×ˢ range 9) ×ˢ range 9, (Fb (cl R) (cl S) (cl U) i.1.1 i.1.2 i.2 + Fb (cl R) (cl U) (cl S) i.1.1 i.2 i.1.2 + Fb (cl S) (cl U) (cl R) i.1.2 i.2 i.1.1) * (ber (uu R) i.1.1 * ber (uu S) i.1.2 * ber (uu U) i.2) ≤ room (cl R) (cl S) (cl U)
  rw [room, if_pos ⟨o,p,T⟩] at H
  --> H : … ≤ tol * (ml (cl R) * ml (cl S) + ml (cl R) * ml (cl U) + ml (cl S) * ml (cl U)) - Fe (cl R) (cl S) (cl U) - Fe (cl R) (cl U) (cl S) - Fe (cl S) (cl U) (cl R)
  simp only [sum_product, add_mul, sum_add_distrib] at H
  --> H : ∑ x ∈ range 9, ∑ x_1 ∈ range 9, ∑ x_2 ∈ range 9, Fb (cl R) (cl S) (cl U) x x_1 x_2 * (ber (uu R) x * ber (uu S) x_1 * ber (uu U) x_2) + ∑ x ∈ range 9, ∑ x_1 ∈ range 9, ∑ x_2 ∈ range 9, Fb (cl R) (cl U) (cl S) x x_2 x_1 * (ber (uu R) x * ber (uu S) x_1 * ber (uu U) x_2) + ∑ x ∈ range 9, ∑ x_1 ∈ range 9, ∑ x_2 ∈ range 9, Fb (cl S) (cl U) (cl R) x_1 x_2 x * (ber (uu R) x * ber (uu S) x_1 * ber (uu U) x_2) ≤ …
  have f1 := r.f F s u o; have f2 := r.f F u s (o.trans p); have f3 := s.f F u r p
  --> f1 : KK R S U + bt R S U ≤ ∑ u ∈ range 9, ∑ v ∈ range 9, ∑ w ∈ range 9, Fb (cl R) (cl S) (cl U) u v w * (ber (uu R) u * ber (uu S) v * ber (uu U) w) + Fe (cl R) (cl S) (cl U)
  --> f2 : KK R U S + bt R U S ≤ ∑ u ∈ range 9, ∑ v ∈ range 9, ∑ w ∈ range 9, Fb (cl R) (cl U) (cl S) u v w * (ber (uu R) u * ber (uu U) v * ber (uu S) w) + Fe (cl R) (cl U) (cl S)
  --> f3 : KK S U R + bt S U R ≤ ∑ u ∈ range 9, ∑ v ∈ range 9, ∑ w ∈ range 9, Fb (cl S) (cl U) (cl R) u v w * (ber (uu S) u * ber (uu U) v * ber (uu R) w) + Fe (cl S) (cl U) (cl R)
  rw [sum_congr rfl fun _ _ => sum_comm] at f2 f3
  --> f2 : KK R U S + bt R U S ≤ ∑ x ∈ range 9, ∑ y ∈ range 9, ∑ x_1 ∈ range 9, Fb (cl R) (cl U) (cl S) x x_1 y * (ber (uu R) x * ber (uu U) x_1 * ber (uu S) y) + Fe (cl R) (cl U) (cl S)
  --> f3 : KK S U R + bt S U R ≤ ∑ x ∈ range 9, ∑ y ∈ range 9, ∑ x_1 ∈ range 9, Fb (cl S) (cl U) (cl R) x x_1 y * (ber (uu S) x * ber (uu U) x_1 * ber (uu R) y) + Fe (cl S) (cl U) (cl R)
  rw [sum_comm] at f3
  --> f3 : KK S U R + bt S U R ≤ ∑ y ∈ range 9, ∑ x ∈ range 9, … + Fe (cl S) (cl U) (cl R)
  simp only [mul_right_comm _ (ber (uu U) _)] at f2
  --> f2 : KK R U S + bt R U S ≤ ∑ x ∈ range 9, ∑ x_1 ∈ range 9, ∑ x_2 ∈ range 9, Fb (cl R) (cl U) (cl S) x x_2 x_1 * (ber (uu R) x * ber (uu S) x_1 * ber (uu U) x_2) + Fe (cl R) (cl U) (cl S)
  simp only [← mul_rotate (ber (uu R) _)] at f3
  --> f3 : KK S U R + bt S U R ≤ ∑ x ∈ range 9, ∑ x_1 ∈ range 9, ∑ x_2 ∈ range 9, Fb (cl S) (cl U) (cl R) x_1 x_2 x * (ber (uu R) x * ber (uu S) x_1 * ber (uu U) x_2) + Fe (cl S) (cl U) (cl R)
  have m {R S} (r : Ins R) (s : Ins S) := mul_le_mul_of_nonneg_left (mul_le_mul r.m s.m (exp_nonneg _) (exp_nonneg _)) t0
  --> m : ∀ {R S : ℝ}, Ins R → Ins S → tol * (ml (cl R) * ml (cl S)) ≤ tol * (mw R * mw S)
  unfold FF; /-> ⊢ KK R S U + trAll nK tau nm wc wa R S U - (tol + 1.15 * err2) * (mw R * mw S) + (KK R U S + trAll nK tau nm wc wa R U S - (tol + 1.15 * err2) * (mw R * mw U)) + (KK S U R + trAll nK tau nm wc wa S U R - (tol + 1.15 * err2) * (mw S * mw U)) ≤ 0 -/ linarith [m r s, m r u, m s u, A.1, B.1, C.1]
lemma tri_ok {R S U} (a : Tr R S U) (b : Tr R U S) (c : Tr S U R) : FF R S U+FF R U S+FF S U R ≤ 0 := by
  have := FF_symm R S U; have := FF_symm R U S; have := FF_symm S U R
  --> this✝¹ : FF R S U = FF S R U;  this✝ : FF R U S = FF U R S;  this : FF S U R = FF U S R
  by_contra h
  --> h : ¬FF R S U + FF R U S + FF S U R ≤ 0  ⊢ False
  have : ¬(cl R ≤ cl S ∧ cl S ≤ cl U) := fun k => by linarith [tri_ok0 F a b c k.1 k.2]
  have : ¬(cl R ≤ cl U ∧ cl U ≤ cl S) := fun k => by linarith [tri_ok0 F b a c.sy k.1 k.2]
  have : ¬(cl S ≤ cl R ∧ cl R ≤ cl U) := fun k => by linarith [tri_ok0 F a.sy c b k.1 k.2]
  have : ¬(cl S ≤ cl U ∧ cl U ≤ cl R) := fun k => by linarith [tri_ok0 F c a.sy b.sy k.1 k.2]
  have : ¬(cl U ≤ cl R ∧ cl R ≤ cl S) := fun k => by linarith [tri_ok0 F b.sy c.sy a k.1 k.2]
  have : ¬(cl U ≤ cl S ∧ cl S ≤ cl R) := fun k => by linarith [tri_ok0 F c.sy b.sy a.sy k.1 k.2]
  omega
lemma S3_ok {N} {x : Fin N → Space} (h : Apart x) : S3 x FF ≤ 0 := by
  let f i j k := if j ≠ i then if k ≠ j ∧ k ≠ i then FF (tt (x i-x j)) (tt (x i-x k)) (tt (x j-x k)) else 0 else 0
  have e : S3 x FF = ∑ i, ∑ j, ∑ k, f i j k := by
    simp only [f, sum_ite_irrel, sum_const_zero]; simp only [← sum_filter]
    --> ⊢ S3 x FF = ∑ x_1, ∑ a with a ≠ x_1, ∑ a_1 with a_1 ≠ a ∧ a_1 ≠ x_1, FF (tt (x x_1 - x a)) (tt (x x_1 - x a_1)) (tt (x a - x a_1))
    exact sum_congr rfl fun i _ => sum_congr (by ext; simp) fun j _ => sum_congr (by ext; simp) fun _ _ => rfl
  have T i {j k} (n : j ≠ k) : Tr (tt (x i-x j)) (tt (x i-x k)) (tt (x j-x k)) := ⟨h.tt n, by simpa [tt, dist_eq_norm] using dist_triangle_left (x j) (x k) (x i)⟩
  have : ∑ i, ∑ j, ∑ k, (f i j k+f j i k+f k i j) ≤ 0 := sum_nonpos fun i _ => sum_nonpos fun j _ => sum_nonpos fun k _ => by
    --> i : Fin N;  x✝² : i ∈ univ;  j : Fin N;  x✝¹ : j ∈ univ;  k : Fin N;  x✝ : k ∈ univ
    --> ⊢ f i j k + f j i k + f k i j ≤ 0
    by_cases a : i = j; /-> a : i = j -/ simp [f, a]
    --> a : ¬i = j
    by_cases b : i = k; /-> b : i = k -/ simp [f, b]
    --> b : ¬i = k
    by_cases c : j = k; /-> c : j = k -/ simp [f, c]
    --> c : ¬j = k
    have B := T j b; have C := T k a
    --> B : Tr (tt (x j - x i)) (tt (x j - x k)) (tt (x i - x k))
    --> C : Tr (tt (x k - x i)) (tt (x k - x j)) (tt (x i - x j))
    simp only [f, ne_eq, a, b, c, Ne.symm a, Ne.symm b, Ne.symm c, not_false_eq_true, and_self, if_true, tt_comm (x k), tt_comm _ (x i)] at B C ⊢
    --> B : Tr (tt (x i - x j)) (tt (x j - x k)) (tt (x i - x k))
    --> C : Tr (tt (x i - x k)) (tt (x j - x k)) (tt (x i - x j))
    --> ⊢ FF (tt (x i - x j)) (tt (x i - x k)) (tt (x j - x k)) + FF (tt (x i - x j)) (tt (x j - x k)) (tt (x i - x k)) + FF (tt (x i - x k)) (tt (x j - x k)) (tt (x i - x j)) ≤ 0
    exact tri_ok F (T i c) B C
  simp only [sum_add_distrib] at this
  --> this : ∑ x, ∑ x_1, ∑ x_2, f x x_1 x_2 + ∑ x, ∑ x_1, ∑ x_2, f x_1 x x_2 + ∑ x, ∑ x_1, ∑ x_2, f x_2 x x_1 ≤ 0
  have a : ∑ i, ∑ j, ∑ k, f j i k = ∑ i, ∑ j, ∑ k, f i j k := sum_comm
  have b : ∑ i, ∑ j, ∑ k, f k i j = ∑ i, ∑ j, ∑ k, f j i k := sum_congr rfl fun _ _ => sum_comm
  linarith
omit F in
lemma K_psd {N} (x : Fin N → Space) (c : Space) (S : Finset (Fin N)) : -∑ a ∈ range nA, hk a^2 ≤ ∑ j ∈ S, (K0 (tt (c-x j))+∑ k ∈ S, KK (tt (c-x j)) (tt (c-x k)) (tt (x j-x k))) := by
  have e j k : (1+tt (c-x j)+(1+tt (c-x k))-(1+tt (x j-x k)))/2 = inner ℝ (c-x j) (c-x k) := by
    rw [tt_comm (x j), ← sub_sub_sub_cancel_left (x j) (x k) c, tt, tt, tt, norm_sub_sq_real (c-x j)]; /-> ⊢ (1 + (‖c - x j‖ ^ 2 - 1) + (1 + (‖c - x k‖ ^ 2 - 1)) - (1 + (‖c - x j‖ ^ 2 - 2 * inner ℝ (c - x j) (c - x k) + ‖c - x k‖ ^ 2 - 1))) / 2 = inner ℝ (c - x j) (c - x k) -/ ring
  simp only [KK, K0, e, sum_add_distrib, sum_comm (γ := Fin N) (α := ℕ)]
  --> ⊢ -∑ a ∈ range nA, hk a ^ 2 ≤ ∑ y ∈ range nA, ∑ x_1 ∈ S, 2 * hk y * HH 0 y (tt (c - x x_1)) + ∑ x_1 ∈ range 13, ∑ y ∈ range nA, ∑ x_2 ∈ S, ∑ x_3 ∈ S, HH x_1 y (tt (c - x x_2)) * HH x_1 y (tt (c - x x_3)) * zon x_1 (inner ℝ (c - x x_2) (c - x x_3)) ((1 + tt (c - x x_2)) * (1 + tt (c - x x_3)))
  simp only [show ∀ v, 1+tt v = ‖v‖^2 by simp [tt]]
  --> ⊢ -∑ a ∈ range nA, hk a ^ 2 ≤ … + ∑ x_1 ∈ range 13, ∑ x_2 ∈ range nA, ∑ x_3 ∈ S, ∑ x_4 ∈ S, HH x_1 x_2 (tt (c - x x_3)) * HH x_1 x_2 (tt (c - x x_4)) * zon x_1 (inner ℝ (c - x x_3) (c - x x_4)) (‖c - x x_3‖ ^ 2 * ‖c - x x_4‖ ^ 2)
  rw [sum_range_succ' _ 12, add_left_comm, ← sum_add_distrib, ← sum_neg_distrib]
  refine le_add_of_nonneg_of_le (sum_nonneg fun l h => sum_nonneg fun a _ => pdz (by simp at h; omega) N S (c-x ·) _) (sum_le_sum fun a _ => ?_)
  --> a : ℕ;  x✝ : a ∈ range nA
  --> ⊢ -hk a ^ 2 ≤ ∑ x_1 ∈ S, 2 * hk a * HH 0 a (tt (c - x x_1)) + ∑ x_1 ∈ S, ∑ x_2 ∈ S, HH 0 a (tt (c - x x_1)) * HH 0 a (tt (c - x x_2)) * zon 0 (inner ℝ (c - x x_1) (c - x x_2)) (‖c - x x_1‖ ^ 2 * ‖c - x x_2‖ ^ 2)
  simp only [show ∀ a b, zon 0 a b = 1 by simp [zon], mul_one, ← mul_sum, ← sum_mul]
  --> ⊢ -hk a ^ 2 ≤ 2 * hk a * ∑ i ∈ S, HH 0 a (tt (c - x i)) + (∑ i ∈ S, HH 0 a (tt (c - x i))) * ∑ i ∈ S, HH 0 a (tt (c - x i))
  linarith [sq_nonneg (hk a+∑ j ∈ S, HH 0 a (tt (c-x j)))]
lemma avg_ok {s g} (h : s < 2) (k : ∀ t, 0 ≤ t → ceS s t ≤ g t+0.000004*mw t) : AvgGe g (cev s) :=
  ce_sum (fun r _ => ce (nF s) (fv s r) (fa s) fun m k => (F.p1 s h m (mem_range.1 k) m (mem_range.1 k)).1) k
theorem zup : ZUp fex := by
  refine heat (c := wc) F.h1.1 F.h1.2.1 F.h1.2.2 (fun k h m p => (F.h2 k h m (mem_range.1 p)).1) ?_
  --> ⊢ ∀ᶠ (L : ℝ) in atTop, ∀ (N : ℕ), 1.05362 * L ^ 3 ≤ ↑N → ∀ x ∈ allowed N L, ↑N * (fex + 2e-5) ≤ S2 x (prAll nK tau nm wc wa) - S3 x (trAll nK tau nm wc wa)
  filter_upwards [avg_ok F two_pos fun _ => pair_ok F] with L h N hN x hx
  --> L : ℝ
  --> h : ∀ (N : ℕ), 1.05362 * L ^ 3 ≤ ↑N → ∀ x ∈ allowed N L, ↑N * cev 0 ≤ ∑ i, ∑ j ∈ univ.erase i, (prAll nK tau nm wc wa (tt (x i - x j)) - (K0 (tt (x i - x j)) + KK (tt (x i - x j)) (tt (x i - x j)) (-1)))
  --> N : ℕ;  hN : 1.05362 * L ^ 3 ≤ ↑N;  x : Fin N → Space;  hx : x ∈ allowed N L
  have h := h N hN x hx
  --> h : ↑N * cev 0 ≤ ∑ i, ∑ j ∈ univ.erase i, (prAll nK tau nm wc wa (tt (x i - x j)) - (K0 (tt (x i - x j)) + KK (tt (x i - x j)) (tt (x i - x j)) (-1)))
  have a := S3_ok F hx.2
  --> a : S3 x FF ≤ 0
  have b := sum_le_sum (s := univ) fun i _ => (K_psd x (x i) (univ.erase i)).trans_eq (sum_congr rfl fun j h => by rw [← add_sum_erase _ _ h, sub_self, show tt 0 = -1 by simp [tt]])
  --> b : ∑ i, -∑ a ∈ range nA, hk a ^ 2 ≤ ∑ i, ∑ j ∈ univ.erase i, (K0 (tt (x i - x j)) + (KK (tt (x i - x j)) (tt (x i - x j)) (-1) + ∑ x_1 ∈ (univ.erase i).erase j, KK (tt (x i - x j)) (tt (x i - x x_1)) (tt (x j - x x_1))))
  have p : 0 ≤ tol+1.15*err2 := by have := (abs_nonneg _).trans (GG_bd F le_rfl le_rfl le_rfl); have := F.f1.1; unfold err2; /-> this✝ : 0 ≤ err1;  this : 0 ≤ tol  ⊢ 0 ≤ tol + 1.15 * (2 * err1 + ↑(nD 0) * (↑(nD 0) * 3e-12)) -/ positivity
  have c := mul_le_mul_of_nonneg_left (sum_le_sum (s := univ) fun i _ => pack2 hx.2 i) p
  --> c : (tol + 1.15 * err2) * ∑ i, ∑ j ∈ univ.erase i, ∑ k ∈ (univ.erase i).erase j, mw (tt (x i - x j)) * mw (tt (x i - x k)) ≤ (tol + 1.15 * err2) * ∑ i, 72900
  have d := mul_le_mul_of_nonneg_left F.f1.2 N.cast_nonneg
  --> d : ↑N * (fex + 2e-5) ≤ ↑N * (cev 0 - ∑ a ∈ range nA, hk a ^ 2 - 72900 * (tol + 1.15 * (2 * err1 + ↑(nD 0) * (↑(nD 0) * 3e-12))))
  rw [← err2] at d
  --> d : ↑N * (fex + 2e-5) ≤ ↑N * (cev 0 - ∑ a ∈ range nA, hk a ^ 2 - 72900 * (tol + 1.15 * err2))
  simp only [S3, FF, S2, sum_sub_distrib, sum_add_distrib, ← mul_sum, sum_const, card_fin, nsmul_eq_mul] at a b c h ⊢
  --> b : ↑N * -∑ a ∈ range nA, hk a ^ 2 ≤ ∑ x_1, ∑ x_2 ∈ univ.erase x_1, K0 (tt (x x_1 - x x_2)) + (∑ x_1, ∑ x_2 ∈ univ.erase x_1, KK (tt (x x_1 - x x_2)) (tt (x x_1 - x x_2)) (-1) + ∑ x_1, ∑ x_2 ∈ univ.erase x_1, ∑ x_3 ∈ (univ.erase x_1).erase x_2, KK (tt (x x_1 - x x_2)) (tt (x x_1 - x x_3)) (tt (x x_2 - x x_3)))
  --> c : (tol + 1.15 * err2) * ∑ x_1, ∑ x_2 ∈ univ.erase x_1, mw (tt (x x_1 - x x_2)) * ∑ i ∈ (univ.erase x_1).erase x_2, mw (tt (x x_1 - x i)) ≤ (tol + 1.15 * err2) * (↑N * 72900)
  --> h : ↑N * cev 0 ≤ ∑ x_1, ∑ x_2 ∈ univ.erase x_1, prAll nK tau nm wc wa (tt (x x_1 - x x_2)) - (∑ x_1, ∑ x_2 ∈ univ.erase x_1, K0 (tt (x x_1 - x x_2)) + ∑ x_1, ∑ x_2 ∈ univ.erase x_1, KK (tt (x x_1 - x x_2)) (tt (x x_1 - x x_2)) (-1))
  --> ⊢ ↑N * (fex + 2e-5) ≤ ∑ i, ∑ j ∈ univ.erase i, prAll nK tau nm wc wa (tt (x i - x j)) - ∑ i, ∑ j ∈ univ.erase i, ∑ k ∈ (univ.erase i).erase j, trAll nK tau nm wc wa (tt (x i - x j)) (tt (x i - x k)) (tt (x j - x k))
  linarith
end
end
end PartEnc

theorem main : Facts → Claim (3.0189) ∧ ¬Claim (42.6641) :=
  fun F => ⟨virial (arc_ok F) (avg_ok F one_lt_two fun _ => om_ok F) F.f2.1 (by norm_num) F.f2.2, upper F (zup F) (by rw [ent, ← add_sub_assoc]; /-> ⊢ Real.log (4 / 1.56 ^ 3 * Numerics.amp ^ 3) - 1 + 3 * (1 / 2 + Real.log √(2 * Real.pi)) - ∑ e ∈ Finset.range 12, Numerics.ev (Numerics.sg e) + Numerics.fex + 42.6641 * (1.56 ^ 3 - (2 * Numerics.half + 1e-6) ^ 3) / 4 > 1e-6 -/ exact F.l5)⟩
```
